# 12 electrons in a trap: bounds proved in Lean

## Problem

I want rigorous lower and upper bounds on the lowest energy of an artificial atom, 12 electrons in a three-dimensional harmonic trap with no nucleus, in hartree. The trap is centred on the origin, and its frequencies along x, y and z are 0.023, 0.023 and 0.023 in atomic units. The electrons are nonrelativistic and repel by Coulomb's law. The energy is the lowest over all spin states.

## Result

The exact value is between 4.050940 and 4.108974. The bounds differ by 1.4% of the upper one.

## The claim in Lean 4

```lean
import Mathlib

open MeasureTheory

abbrev Space := EuclideanSpace ℝ (Fin 3)

/-- `N` quantum particles: their masses, their potential energy, and a condition on their wave function. -/
structure Particles (N : ℕ) where
  mass : Fin N → ℝ
  potential : (Fin N → Space) → ℝ
  Allowed : ((Fin N → Space) → ℝ) → Prop

def Particles.IsState {N : ℕ} (S : Particles N) (ψ : (Fin N → Space) → ℝ) : Prop :=
  ContDiff ℝ (⊤ : ℕ∞) ψ ∧ HasCompactSupport ψ ∧ S.Allowed ψ ∧ ∫ x, ψ x ^ 2 = 1

noncomputable def kinetic {N : ℕ} (mass : Fin N → ℝ) (ψ : (Fin N → Space) → ℝ)
    (x : Fin N → Space) : ℝ :=
  ∑ i, ∑ k, fderiv ℝ ψ x (Pi.single i (EuclideanSpace.single k 1)) ^ 2 / (2 * mass i)

noncomputable def Particles.energy {N : ℕ} (S : Particles N) (ψ : (Fin N → Space) → ℝ) : ℝ :=
  ∫ x, (kinetic S.mass ψ x + S.potential x * ψ x ^ 2)

noncomputable def Particles.groundEnergy {N : ℕ} (S : Particles N) : ℝ :=
  sInf (S.energy '' {ψ | S.IsState ψ})

/-- The Pauli principle for electrons, of which the first `up` have spin up and the rest spin down. -/
def Pauli {N : ℕ} (up : ℕ) (ψ : (Fin N → Space) → ℝ) : Prop :=
  ∀ i j : Fin N, i ≠ j → (i.val < up ↔ j.val < up) → ∀ x, ψ (x ∘ Equiv.swap i j) = -ψ x

/-- The Coulomb energy of electrons at `x`, among nuclei given as (charge, position). -/
noncomputable def coulomb {N : ℕ} (nuclei : List (ℝ × Space)) (x : Fin N → Space) : ℝ :=
  ∑ i, ((∑ j ∈ Finset.Iio i, 1 / ‖x i - x j‖) - (nuclei.map fun n => n.1 / ‖x i - n.2‖).sum)

/-- The Coulomb repulsion of the nuclei, with each pair counted once. -/
noncomputable def nuclearRepulsion : List (ℝ × Space) → ℝ
  | [] => 0
  | n :: rest => (rest.map fun m => n.1 * m.1 / ‖n.2 - m.2‖).sum + nuclearRepulsion rest

/-- `N` electrons, `up` of them with spin up, among fixed nuclei. -/
noncomputable def molecule (N up : ℕ) (nuclei : List (ℝ × Space)) : Particles N where
  mass _ := 1
  potential x := coulomb nuclei x + nuclearRepulsion nuclei
  Allowed := Pauli up

/-- The same particles, with a further condition on their wave function. -/
def Particles.restrict {N : ℕ} (S : Particles N) (P : ((Fin N → Space) → ℝ) → Prop) : Particles N :=
  { S with Allowed := fun ψ => S.Allowed ψ ∧ P ψ }

/-- The same particles, with `V` added to their potential energy. -/
def Particles.perturb {N : ℕ} (S : Particles N) (V : (Fin N → Space) → ℝ) : Particles N :=
  { S with potential := fun x => S.potential x + V x }

/-- The energy levels, by the min-max principle. They are counted from 0, with multiplicity. -/
noncomputable def Particles.level {N : ℕ} (S : Particles N) (k : ℕ) : ℝ :=
  sInf {E | ∃ ψ : Fin (k + 1) → (Fin N → Space) → ℝ, ∀ c : Fin (k + 1) → ℝ, ∑ a, c a ^ 2 = 1 →
    S.IsState (∑ a, c a • ψ a) ∧ S.energy (∑ a, c a • ψ a) ≤ E}

noncomputable def mean {N : ℕ} (f ψ : (Fin N → Space) → ℝ) : ℝ :=
  ∫ x, f x * ψ x ^ 2

/-- The value of `A` in the ground state, or its least value if there are several: the lower limit of
`A ψ` as the energy of `ψ` tends to the lowest. -/
noncomputable def Particles.groundValue {N : ℕ} (S : Particles N) (A : ((Fin N → Space) → ℝ) → ℝ) : ℝ :=
  sSup {a | ∃ ε > 0, ∀ ψ, S.IsState ψ → S.energy ψ ≤ S.groundEnergy + ε → a ≤ A ψ}

/-- The energy of electrons at `x` in a harmonic trap with frequencies `ω` along the three axes. -/
noncomputable def trap {N : ℕ} (ω : Fin 3 → ℝ) (x : Fin N → Space) : ℝ :=
  ∑ i, ∑ k, (ω k * x i k) ^ 2 / 2

noncomputable def quantity : ℝ :=
  ((molecule 12 6 []).perturb (trap ![0.023, 0.023, 0.023])).groundEnergy

def Claim (bound : ℝ) : Prop :=
  bound ≤ quantity
```

## Numerical facts

These assertions were checked in ball arithmetic. The proof assumes them, as the proposition `Facts` about exact real numbers, with their definitions in the namespace `Numerics`. A body of `...` stands for an array in the certificate.

```python
# Left out here: 96 repetitive lines, which define qm_cell, qm_below_gaussian, qm_below_shell, qm_below_soft, qm_below_power, qm_below_poles, qm_oscillator, qm_eliminate, qm_gauss_derivative, qm_gauss_coefficient, qm_boys_down, qm_hermite_coulomb and more.

def am(i: Nat) -> Nat:
    return (i + 1) // 2
@table(17, 17, 60)
def lf(j: Nat, m: Nat, k: Nat) -> Real:
    return (prod(2 * real(i) + 1 for i in range(m)) if k == 0 else 0) if j == 0 else ((2 * real(j) + 2 * real(m) - 1) * (0 if k == 0 else lf(j - 1, m, k - 1)) - (0 if j == 1 else (real(j) + 2 * real(m) - 1) * lf(j - 2, m, k))) / real(j)
@table(18, 80)
def zm(s: Nat, n: Nat) -> Real:
    return 0 if 80 <= n + 2 * s else ((1 - (-1) ** (n + 1)) / (real(n) + 1) if s == 0 else zm(s - 1, n) - zm(s - 1, n + 2))
def ysc(l: Nat, i: Nat) -> Real:
    return sqrt((2 * real(l) + 1) * factorial(l - am(i)) / ((4 * pi if i == 0 else 2 * pi) * factorial(l + am(i))))
def te(m: Nat, n: Nat, s: Nat, t: Nat) -> Real:
    return (0 if (s + t) % 2 == 1 else 2 * pi * cos((real(t) - s) * (pi / 2))) if m == n else 0
def t3(i: Nat, j: Nat, k: Nat) -> Real:
    return (te(am(i) + am(j) + am(k), 0, i % 2 + j % 2 + k % 2, 0) + te(am(i) + am(j), am(k), i % 2 + j % 2, k % 2) + te(am(i) + am(k), am(j), i % 2 + k % 2, j % 2) + te(am(j) + am(k), am(i), j % 2 + k % 2, i % 2)) / 4
@table(9, 17, 9, 17, 33, 17)
def gaunt(a: Nat, i: Nat, b: Nat, j: Nat, k: Nat, c: Nat) -> Real:
    return ysc(a, i) * ysc(b, j) * ysc(c, k) * t3(i, j, k) * sum(lf(a - am(i), am(i), x) * sum(lf(b - am(j), am(j), y) * sum(lf(c - am(k), am(k), z) * zm((am(i) + am(j) + am(k)) // 2, x + y + z) for z in range(c + 1)) for y in range(b + 1)) for x in range(a + 1)) if i < 2 * a + 1 and j < 2 * b + 1 and k < 2 * c + 1 and (am(i) + am(j) + am(k)) % 2 == 0 else 0

def a0() -> Real: ...
def fd(t: Nat, J: Nat, n: Nat, k: Nat) -> Real: ...
def f0(t: Nat, J: Nat, n: Nat) -> Real: ...
def sg(t: Nat, J: Nat, n: Nat) -> Real: ...
def nJ(t: Nat) -> Nat: ...
def nn(t: Nat) -> Nat: ...
def nc(t: Nat) -> Nat: ...
def msh(t: Nat, i: Nat) -> Real: ...
def cs() -> Real: ...
@table(18, 18, 18)
def hoc(l: Nat, k: Nat, j: Nat) -> Real:
    return sqrt(2 * (2 * a0()) ** (l + 1) * sqrt(2 * a0() / pi) * factorial(k) / prod(real(i) + 0.5 for i in range(k + l + 1))) * (-2 * a0()) ** j * prod(real(l + j + i) + 1.5 for i in range(k - j)) / factorial(k - j) / factorial(j) if j <= k else 0
def ka(t: Nat) -> Real:
    return 0 if t == 3 else a0()
@table(4, 17, 18, 40)
def fc(t: Nat, J: Nat, n: Nat, i: Nat) -> Real:
    return (2 * real(J) + 1) / (4 * pi) * lf(J, 0, i) if t == 3 else sum(fd(t, J, n, k) * hoc(J, k, (i - J) // 2) for k in range(18)) if J <= i and (i + J) % 2 == 0 and i < J + 36 else 0
@table(13, 4, 17, 18, 54)
def fD(d: Nat, t: Nat, J: Nat, n: Nat, i: Nat) -> Real:
    return (fc(t, J, n, i) if d == 0 else (real(i) + 1) * fD(d - 1, t, J, n, i + 1) - 2 * ka(t) * (0 if i == 0 else fD(d - 1, t, J, n, i - 1))) if i < 40 + d else 0
def fv(d: Nat, t: Nat, J: Nat, n: Nat, x: Real) -> Real:
    return sum(fD(d, t, J, n, i) * x ** i for i in range(40 + d)) * exp(-ka(t) * x ** 2)
def fab(d: Nat, t: Nat, J: Nat, n: Nat, x: Real, y: Real) -> Real:
    return sum(abs(fD(d, t, J, n, i)) * x ** i for i in range(40 + d)) * exp(-ka(t) * y ** 2)
def fb(k: Nat, d: Nat, t: Nat, J: Nat, n: Nat, x: Real, h: Real) -> Real:
    return fab(d, t, J, n, abs(x) + h, max(0, abs(x) - h)) if k == 0 else abs(fv(d, t, J, n, x)) + fb(k - 1, d + 1, t, J, n, x, h) * h
@table(2, nc(0) + 1)
def ce(t: Nat, i: Nat) -> Real:
    return (msh(t, i) + msh(t, i + 1)) / 2 if i < nc(t) else msh(t, nc(t))
@table(2, nc(0) + 1)
def hw(t: Nat, i: Nat) -> Real:
    return (msh(t, i + 1) - msh(t, i)) / 2 if i < nc(t) else 0
@table(4, nc(0) + 1, 17, 18)
def m0(t: Nat, i: Nat, J: Nat, n: Nat) -> Real:
    return f0(t, J, n) + (fv(0, t, J, n, ce(t // 3, i)) + fv(2, t, J, n, ce(t // 3, i)) * hw(t // 3, i) ** 2 / 4 if i < nc(t // 3) else 0) if J < nJ(t) and n < nn(t) else 0
@table(4, nc(0) + 1, 17, 18)
def m1(t: Nat, i: Nat, J: Nat, n: Nat) -> Real:
    return fv(1, t, J, n, ce(t // 3, i)) * hw(t // 3, i) if J < nJ(t) and n < nn(t) else 0
@table(4, nc(0) + 1, 17, 18)
def me(t: Nat, i: Nat, J: Nat, n: Nat) -> Real:
    return (abs(fv(2, t, J, n, ce(t // 3, i))) * (hw(t // 3, i) ** 2 / 4) + fb(9, 3, t, J, n, ce(t // 3, i), hw(t // 3, i)) * hw(t // 3, i) * hw(t // 3, i) * hw(t // 3, i) if i < nc(t // 3) else fab(0, t, J, n, ce(t // 3, i), ce(t // 3, i))) if J < nJ(t) and n < nn(t) else 0
def k0(t: Nat, i: Nat, j: Nat, J: Nat) -> Real:
    return sum(sg(t, J, n) * (m0(t, i, J, n) * m0(t, j, J, n)) for n in range(nn(t)))
def k1(t: Nat, i: Nat, j: Nat, J: Nat) -> Real:
    return sum(sg(t, J, n) * (m1(t, i, J, n) * m0(t, j, J, n)) for n in range(nn(t)))
def ke(t: Nat, i: Nat, j: Nat, J: Nat) -> Real:
    return abs(sum(sg(t, J, n) * (m1(t, i, J, n) * m1(t, j, J, n)) for n in range(nn(t)))) + sum(abs(sg(t, J, n)) * (me(t, i, J, n) * (abs(m0(t, j, J, n)) + abs(m1(t, j, J, n)) + me(t, j, J, n)) + (abs(m0(t, i, J, n)) + abs(m1(t, i, J, n))) * me(t, j, J, n)) for n in range(nn(t)))
@table(nc(1), 17)
def za(k: Nat, J: Nat) -> Real:
    return abs(m0(3, k, J, 0)) + abs(m1(3, k, J, 0)) + me(3, k, J, 0)
def good(r: Real, r1: Real, r2: Real, r3: Real, w: Real, w1: Real, w2: Real, w3: Real) -> Nat:
    return 0 if abs(w1) + abs(w2) + abs(w3) < w and 1 + (abs(r * w1 + w * r1) + abs(r * w2 + w * r2) + abs(r * w3 + w * r3)) + (abs(r1) + abs(r2) + abs(r3)) * (abs(w1) + abs(w2) + abs(w3)) <= r * w else 0 if abs(w1) + abs(w2) + abs(w3) < w and 1 <= (r - (abs(r1) + abs(r2) + abs(r3))) * (w - (abs(w1) + abs(w2) + abs(w3))) else 1
tau = (0.023 ** 2 / 2 - 2 * a0() ** 2) / 11
def cellp(i: Nat, j: Nat) -> Nat:
    @table(2, 17)
    def A0(t: Nat, J: Nat) -> Real:
        return k0(t, i, j, J)
    @table(2, 17)
    def A1(t: Nat, J: Nat) -> Real:
        return k1(t, i, j, J)
    @table(2, 17)
    def A2(t: Nat, J: Nat) -> Real:
        return k1(t, j, i, J)
    @table(2, 17)
    def AE(t: Nat, J: Nat) -> Real:
        return ke(t, i, j, J)
    @table(2, 17)
    def AA(t: Nat, J: Nat) -> Real:
        return abs(A0(t, J)) + (abs(A1(t, J)) + abs(A2(t, J)))
    def B0(t: Nat, k: Nat) -> Real:
        return sum(A0(t, J) * m0(3, k, J, 0) for J in range(nJ(t)))
    def B1(t: Nat, k: Nat) -> Real:
        return sum(A1(t, J) * m0(3, k, J, 0) for J in range(nJ(t)))
    def B2(t: Nat, k: Nat) -> Real:
        return sum(A2(t, J) * m0(3, k, J, 0) for J in range(nJ(t)))
    def B3(t: Nat, k: Nat) -> Real:
        return sum(A0(t, J) * m1(3, k, J, 0) for J in range(nJ(t)))
    def BE(t: Nat, k: Nat) -> Real:
        return abs(sum(A1(t, J) * m1(3, k, J, 0) for J in range(nJ(t)))) + abs(sum(A2(t, J) * m1(3, k, J, 0) for J in range(nJ(t)))) + sum(AE(t, J) * za(k, J) + AA(t, J) * me(3, k, J, 0) for J in range(nJ(t)))
    x = ce(0, i)
    y = ce(0, j)
    g = hw(0, i)
    h = hw(0, j)
    q0 = tau * (x * x + y * y) - (m0(2, i, 0, 0) + me(2, i, 0, 0)) - (m0(2, j, 0, 0) + me(2, j, 0, 0))
    q1 = 2 * tau * x * g - m1(2, i, 0, 0)
    q2 = 2 * tau * y * h - m1(2, j, 0, 0)
    q3 = x * x + y * y + g * g + h * h + 2 * abs(g * h)
    q4 = 2 * (abs(g * y) + abs(x * h))
    def one(k: Nat) -> Nat:
        c = ce(1, k)
        e = hw(1, k)
        d = q3 - 2 * x * y * c + q4 * abs(e)
        s = 1 / sqrt(d + 0.2) if i < nc(0) and j < nc(0) else 0
        b = s * s * s
        return good(q0 + (3 * s - b * d) / 2 - 2 * (B0(0, k) + BE(0, k)), q1 - b * g * (x - y * c) - 2 * B1(0, k), q2 - b * h * (y - x * c) - 2 * B2(0, k), b * x * y * e - 2 * B3(0, k), B0(1, k) - BE(1, k), B1(1, k), B2(1, k), B3(1, k))
    return sum(one(k) for k in range(nc(1)))
def z1(J: Nat) -> Real:
    return sum(fc(3, J, 0, i) for i in range(40))
assert 0 < a0() and 0 <= tau and msh(0, 0) == 0 and msh(1, 0) == -1 and msh(1, nc(1)) == 1 and 0 < nc(0) and 0 < nc(1) and 0 < msh(0, nc(0)) and 20 <= a0() * msh(0, nc(0)) ** 2
assert nJ(0) == 9 and nJ(1) <= 17 and nJ(2) == 1 and nn(2) == 2 and nJ(3) == 17 and nn(3) == 1 and all(f0(3, J, 0) == 0 for J in range(17))
assert all(good(cs() + 11 * (m0(2, i, 0, 0) - me(2, i, 0, 0)) - sum(z1(J) * k0(0, i, i, J) + abs(z1(J)) * ke(0, i, i, J) for J in range(9)), 11 * m1(2, i, 0, 0) - sum(2 * z1(J) * k1(0, i, i, J) for J in range(9)), 0, 0, m0(2, i, 0, 1) - me(2, i, 0, 1), m1(2, i, 0, 1), 0, 0) == 0 for i in range(nc(0) + 1))
assert all(cellp(i, j) == 0 for i in range(nc(0) + 1) for j in range(i + 1))

def ns() -> Nat: ...
def sl(a: Nat) -> Nat: ...
def od(a: Nat, k: Nat) -> Real: ...
def zd(J: Nat, n: Nat, a: Nat, b: Nat) -> Real: ...
def L1(l: Nat, k: Nat, t: Nat) -> Real: ...
def y1(a: Nat, b: Nat) -> Real: ...
@table(ns(), 18)
def oc(a: Nat, i: Nat) -> Real:
    return sum(od(a, k) * hoc(sl(a), k, (i - sl(a)) // 2) for k in range(9)) if sl(a) <= i and (i + sl(a)) % 2 == 0 else 0
def zp(J: Nat, n: Nat, a: Nat, b: Nat) -> Real:
    return zd(J, n, a, b) - zd(J, n, b, a)
@table(ns(), 9, ns())
def kap(a: Nat, J: Nat, b: Nat) -> Real:
    return sum(gaunt(sl(a), 0, sl(b), j, k, J) ** 2 for k in range(33) for j in range(2 * sl(b) + 1))
@table(ns(), 40, 18)
def g2(a: Nat, i: Nat, j: Nat) -> Real:
    return sum(zp(J, n, a, b) * kap(a, J, b) * (fc(0, J, n, i) * oc(b, j)) for J in range(9) for n in range(nn(0)) for b in range(ns()))
EN = 2 * a0() * (18 + 3 / 2)
def xc(l: Nat, k: Nat, j: Nat) -> Real:
    return hoc(l, k, j) * 1.00000001 / sqrt(2 * a0() * (18 - l - 2 * k)) if l + 2 * k < 18 else 0
@table(18, 9, 60)
def Xc(l: Nat, k: Nat, i: Nat) -> Real:
    return sum(xc(l, k, j) if i == l + 2 * j else 0 for j in range(9))
@table(18, 9, 60)
def Ec(l: Nat, k: Nat, i: Nat) -> Real:
    return sum(xc(l, k, j) * (a0() * (4 * real(j) + 2 * real(l) + 3) - EN) if i == l + 2 * j else 0 for j in range(9)) + sum(-(xc(l, k, j) * real(j) * (2 * real(j) + 2 * real(l) + 1)) if i == l + 2 * (j - 1) else 0 for j in range(9))
nF = ns() + ns() + 9
@table(18, nF, 60)
def Fc(l: Nat, k: Nat, i: Nat) -> Real:
    return sum(oc(k, j) if i == j else 0 for j in range(18)) if k < ns() else sum(g2(k - ns(), x, y) if i == x + y else 0 for x in range(40) for y in range(18)) if k < ns() + ns() else Ec(l, k - (ns() + ns()), i)
def Fe(k: Nat) -> Nat:
    return 1 if k < ns() else 2 if k < ns() + ns() else 1
@table(170, 6)
def mom(n: Nat, e: Nat) -> Real:
    return sqrt(pi / (e * a0())) / 2 if n == 0 else 1 / (2 * (e * a0())) if n == 1 else (real(n) - 1) / (2 * (e * a0())) * mom(n - 2, e)
@table(2, 17, 18, 5, 120)
def Tm(t: Nat, J: Nat, n: Nat, e: Nat, k: Nat) -> Real:
    return f0(t + 1, J, n) * mom(k + 2, e) + sum(fc(t + 1, J, n, i) * mom(k + i + 2, e + 1) for i in range(40))
@table(ns(), ns())
def ro(a: Nat, b: Nat) -> Real:
    return sum(oc(a, i) * mom(i + j + 2, 2) * oc(b, j) for i in range(18) for j in range(18))
@table(17, 18, ns(), ns())
def wr(J: Nat, n: Nat, a: Nat, b: Nat) -> Real:
    return sum(oc(a, i) * Tm(0, J, n, 2, i + j) * oc(b, j) for i in range(18) for j in range(18))
@table(18, nF, nF)
def G1(l: Nat, a: Nat, b: Nat) -> Real:
    return sum(Fc(l, a, i) * Tm(1, 0, 1, Fe(a) + Fe(b), i + j) * Fc(l, b, j) for i in range(60) for j in range(60))
def Y1(l: Nat, a: Nat, b: Nat) -> Real:
    return ((y1(a, b) if sl(a) == l and sl(b) == l else 0) if b < ns() else (-2 if sl(a) == l else 0) if b == ns() + a else 0) if a < ns() else (-1 if a == b else 0) if ns() + ns() <= a else 0
assert all(sl(a) < 9 and ro(a, a) <= 2 for a in range(ns()))
assert all(f0(0, J, n) == 0 or J == 0 for J in range(9) for n in range(nn(0))) and all(0 <= sg(0, J, n) and sg(0, J, n) == 1 for J in range(9) for n in range(nn(0)))
assert all(psd((19 - l) // 2, lambda a, b: -sum(Ec(l, a, i) * mom(i + j + 2, 2) * Xc(l, b, j) for i in range(60) for j in range(60)) - (real(1) if a == b else 0)) for l in range(18))
assert all(psd(nF, lambda s, t: (real(1) if s == t else 0) - sum(L1(l, a, s) * G1(l, a, b) * L1(l, b, t) for a in range(nF) for b in range(nF))) for l in range(18))
assert all(psd(nF, lambda a, b: Y1(l, a, b) + sum(L1(l, a, t) * L1(l, b, t) for t in range(nF))) for l in range(18))

def nR() -> Nat: ...
def pos(J: Nat, a: Nat, b: Nat) -> Nat: ...
def tri(l: Nat, k: Nat, J: Nat) -> Nat: ...
def Ld(k: Nat, J: Nat, p: Nat, t: Nat) -> Real: ...
def cg(a: Nat, i: Nat, b: Nat, j: Nat, M: Nat, J: Nat) -> Real: ...
def nz(i: Nat, j: Nat, M: Nat) -> Nat: ...
def z0() -> Real: ...
def ep1() -> Real: ...
def ep2() -> Real: ...
def epw() -> Real: ...
def lowE() -> Real: ...
def LL(k: Nat, J: Nat, a: Nat, b: Nat, t: Nat) -> Real:
    return 0 if pos(J, a, b) == 0 else Ld(k, J, pos(J, a, b), t)
@table(8, ns(), ns(), ns(), ns(), 17)
def XX(k: Nat, a: Nat, b: Nat, c: Nat, d: Nat, J: Nat) -> Real:
    return (0 if pos(J, a, b) == 0 or pos(J, c, d) == 0 else sum(LL(k, J, a, b, t) * LL(k, J, c, d, t) for t in range(nR()))) if k < 6 else (sum(zp(J, n, a, b) * zp(J, n, c, d) for n in range(nn(0))) if J < 9 else 0) if k == 6 else sum(sg(1, J, n) * (wr(J, n, a, b) * wr(J, n, c, d)) for n in range(nn(1))) if J < nJ(1) else 0
@table(2, 9, 17, 9, 17, 33, 17)
def cf(t: Nat, a: Nat, i: Nat, b: Nat, j: Nat, M: Nat, J: Nat) -> Real:
    return cg(a, i, b, j, M, J) if t == 0 else gaunt(a, i, b, j, M, J)
@table(17, 17, 17, 17)
def mk(i: Nat, j: Nat, m: Nat, n: Nat) -> Nat:
    return sum(nz(i, j, M) * nz(m, n, M) for M in range(33))
def ml(i: Nat, j: Nat, m: Nat, n: Nat) -> Nat: ...
def mn(i: Nat, j: Nat, m: Nat, n: Nat) -> Nat: ...
def ms(i: Nat, j: Nat, m: Nat, n: Nat) -> Nat: ...
def jl(k: Nat, a: Nat, b: Nat, c: Nat, d: Nat) -> Nat: ...
def jn(k: Nat, a: Nat, b: Nat, c: Nat, d: Nat) -> Nat: ...
def live(t: Nat, a: Nat, b: Nat, J: Nat) -> Nat: ...
def CP(k: Nat, a: Nat, i: Nat, b: Nat, j: Nat, c: Nat, m: Nat, d: Nat, n: Nat) -> Real:
    la = sl(a)
    lb = sl(b)
    lc = sl(c)
    ld = sl(d)
    J0 = jl(k, la, lb, lc, ld)
    Jn = jn(k, la, lb, lc, ld)
    def row(M: Nat) -> Real:
        return sum(cf(k // 6, la, i, lb, j, M, J0 + (k // 6 + 1) * v) * cf(k // 6, lc, m, ld, n, M, J0 + (k // 6 + 1) * v) * XX(k, a, b, c, d, J0 + (k // 6 + 1) * v) for v in range(Jn))
    return 0 if mk(i, j, m, n) == 0 or Jn == 0 else sum(row(ml(i, j, m, n) + (ms(i, j, m, n) + 1) * u) for u in range(mn(i, j, m, n)))
def hit(l: Nat, s: Nat, n: Nat, x: Nat) -> Nat:
    return sum(1 if l + (s + 1) * u == x else 0 for u in range(n))
def Tt(a: Nat, i: Nat, b: Nat, j: Nat, c: Nat, m: Nat, d: Nat, n: Nat) -> Real:
    return CP(0, a, i, b, j, c, m, d, n) + CP(1, a, i, b, j, c, m, d, n) + (CP(2, a, i, c, m, d, n, b, j) + CP(6, a, i, c, m, d, n, b, j) - 0.5 * CP(3, a, i, c, m, d, n, b, j)) - CP(3, a, i, d, n, c, m, b, j) - 0.5 * CP(4, a, i, b, j, c, m, d, n)
def so(a: Nat, i: Nat, b: Nat, j: Nat) -> Real:
    return ro(a, b) if sl(a) == sl(b) and i == j else 0
def Yy(a: Nat, i: Nat, c: Nat, m: Nat) -> Real:
    return sum(ro(b, d) * (CP(2, a, i, b, j, c, m, d, n) + CP(6, a, i, b, j, c, m, d, n) + 1.5 * CP(3, a, i, b, j, c, m, d, n) - 2 * CP(1, a, i, b, j, c, m, d, n) - 2 * CP(1, b, j, a, i, d, n, c, m) + CP(1, a, i, b, j, d, n, c, m) + CP(1, b, j, a, i, c, m, d, n)) if sl(b) == sl(d) and j == n else 0 for b in range(ns()) for j in range(2 * sl(b) + 1) for d in range(ns()) for n in range(2 * sl(d) + 1))
def cq(a: Nat, i: Nat, c: Nat, m: Nat) -> Real:
    return ro(a, c) * sum(so(b, j, d, n) * (4 * CP(1, a, i, b, j, c, m, d, n) - 2 * CP(1, a, i, b, j, d, n, c, m)) for b in range(ns()) for j in range(2 * sl(b) + 1) for d in range(ns()) for n in range(2 * sl(d) + 1)) if sl(a) == sl(c) and i == m else 0
nP = sum(2 * real(sl(a)) + 1 for a in range(ns()))
def cl(J: Nat, s: Nat) -> Nat: ...
@table(17, nR(), nR())
def UL(J: Nat, s: Nat, t: Nat) -> Real:
    return 0 if cl(J, s) != cl(J, t) else sum(LL(5, J, a, b, s) * LL(4, J, a, b, t) for a in range(ns()) for b in range(ns()))
def LG(J: Nat, s: Nat, t: Nat) -> Real:
    return 0 if cl(J, s) != cl(J, t) else sum(LL(4, J, a, b, s) * LL(4, J, a, b, t) for a in range(ns()) for b in range(ns()))
def Oe(l: Nat, k: Nat, M: Nat, J: Nat, N: Nat, K: Nat) -> Real:
    return sum(cg(l, i, k, j, M, J) * cg(l, i, k, j, N, K) for i in range(2 * l + 1) for j in range(2 * k + 1)) - (real(1) if M == N and J == K and M < 2 * J + 1 and tri(l, k, J) != 0 else 0)
assert all(nz(i, j, M) != 0 or all(cf(t, a, i, b, j, M, J) == 0 for t in range(2) for a in range(9) for b in range(9) for J in range(17)) for i in range(17) for j in range(17) for M in range(33))
assert all(live(t, a, b, J) != 0 or all(cf(t, a, i, b, j, M, J) == 0 for i in range(17) for j in range(17) for M in range(33)) for t in range(2) for a in range(9) for b in range(9) for J in range(17)) and all(all(ml(i, j, m, n) + (ms(i, j, m, n) + 1) * u < 33 for u in range(mn(i, j, m, n))) and all(nz(i, j, M) * nz(m, n, M) == 0 or hit(ml(i, j, m, n), ms(i, j, m, n), mn(i, j, m, n), M) != 0 for M in range(33)) for i in range(17) for j in range(17) for m in range(17) for n in range(17)) and all(all(jl(k, sl(a), sl(b), sl(c), sl(d)) + (k // 6 + 1) * u < 17 for u in range(jn(k, sl(a), sl(b), sl(c), sl(d)))) and all(hit(jl(k, sl(a), sl(b), sl(c), sl(d)), k // 6, jn(k, sl(a), sl(b), sl(c), sl(d)), J) != 0 or live(k // 6, sl(a), sl(b), J) == 0 or live(k // 6, sl(c), sl(d), J) == 0 or XX(k, a, b, c, d, J) == 0 for J in range(17)) for a in range(ns()) for b in range(ns()) for c in range(ns()) for d in range(ns()) for k in range(8))
assert all(M < 2 * J + 1 or all(cg(a, i, b, j, M, J) == 0 for a in range(9) for i in range(17) for b in range(9) for j in range(17)) for M in range(33) for J in range(17)) and all(tri(sl(a), sl(b), J) != 0 or pos(J, a, b) == 0 for a in range(ns()) for b in range(ns()) for J in range(17))
assert 0 <= ep2() and 0 <= epw() and lowE() <= show(12 * EN - 12 * cs() - z0() ** 2 - sum(cq(a, i, c, m) for a in range(ns()) for i in range(2 * sl(a) + 1) for c in range(ns()) for m in range(2 * sl(c) + 1)) - 4 * ep1() * nP ** 2 - 8 * ep2() * nP ** 4)
assert all(abs(Yy(a, i, c, m) - 2 * z0() * (cg(sl(a), i, sl(c), m, 0, 0) * LL(2, 0, a, c, 0)) + (y1(a, c) if sl(a) == sl(c) and i == m else 0)) <= ep1() for a in range(ns()) for i in range(2 * sl(a) + 1) for c in range(ns()) for m in range(2 * sl(c) + 1))
assert all(sum(Oe(l, k, M, J, N, K) ** 2 for M in range(33) for J in range(17) for N in range(33) for K in range(17)) <= 1 / real(10) ** 20 for l in range(9) for k in range(9))
assert 0 < nR() and all(cl(J, s) == (sl(a) + sl(b)) % 2 or (LL(4, J, a, b, s) == 0 and LL(5, J, a, b, s) == 0) for J in range(17) for s in range(nR()) for a in range(ns()) for b in range(ns())) and all(sum(LL(5, J, a, b, s) ** 2 for s in range(nR()) for a in range(ns()) for b in range(ns())) <= real(10) ** 7 and psd(nR(), lambda s, t: (real(1) if s == t else 0) - (1.000001 * sum(UL(J, u, s) * UL(J, u, t) for u in range(nR())) + (1 / real(10) ** 6 + 2 * (epw() * nP ** 2)) * LG(J, s, t))) for J in range(17))
assert all(a < b or all(a < c or a < d or mk(i, j, m, n) + mk(i, m, n, j) + mk(i, n, m, j) + mk(j, i, n, m) + mk(j, n, m, i) + mk(j, m, n, i) == 0 or abs(Tt(a, i, b, j, c, m, d, n) + Tt(b, j, a, i, d, n, c, m)) <= ep2() for c in range(ns()) for m in range(2 * sl(c) + 1) for d in range(ns()) for n in range(2 * sl(d) + 1)) for a in range(ns()) for i in range(2 * sl(a) + 1) for b in range(ns()) for j in range(2 * sl(b) + 1))
assert all(mk(i, j, m, n) + mk(i, m, j, n) == 0 or abs(CP(7, a, i, c, m, b, j, d, n) - CP(5, a, i, b, j, c, m, d, n)) <= epw() for a in range(ns()) for i in range(2 * sl(a) + 1) for b in range(ns()) for j in range(2 * sl(b) + 1) for c in range(ns()) for m in range(2 * sl(c) + 1) for d in range(ns()) for n in range(2 * sl(d) + 1))

def uM() -> Nat: ...
def uT() -> Nat: ...
def uN() -> Nat: ...
def uD() -> Nat: ...
def uG() -> Nat: ...
def ua() -> Real: ...
def uE() -> Real: ...
def um(p: Nat, k: Nat) -> Nat: ...
def uad(p: Nat, q: Nat) -> Nat: ...
def uC(a: Nat, i: Nat, p: Nat) -> Real: ...
def uw(a: Nat) -> Real: ...
def upm(g: Nat, k: Nat) -> Nat: ...
def usg(g: Nat, k: Nat) -> Real: ...
def ufl(g: Nat) -> Nat: ...
def uch(g: Nat) -> Real: ...
def udv(g: Nat, h: Nat) -> Nat: ...
def uix(g: Nat, p: Nat) -> Nat: ...
assert 0 < ua()
assert all(um(uad(p, q), k) == um(p, k) + um(q, k) for p in range(uM()) for q in range(uM()) for k in range(3))
assert all(all(upm(g, k) < 3 and usg(g, k) * usg(g, k) == 1 for k in range(3)) and upm(g, 0) != upm(g, 1) and upm(g, 0) != upm(g, 2) and upm(g, 1) != upm(g, 2) for g in range(uG()))
assert all(uix(g, p) < uM() and all(um(uix(g, p), upm(g, k)) == um(p, k) for k in range(3)) for g in range(uG()) for p in range(uM()))
assert all(udv(g, h) < uG() and all(h == j or udv(g, h) != udv(g, j) for j in range(uG())) and uch(udv(g, h)) == uch(g) * uch(h) and ufl(h) % 2 == (ufl(g) + ufl(udv(g, h))) % 2 and all(upm(h, k) == upm(g, upm(udv(g, h), k)) and usg(h, k) == usg(udv(g, h), k) * usg(g, upm(udv(g, h), k)) for k in range(3)) for g in range(uG()) for h in range(uG()))
@table(uN() + 1, uN() + 1)
def uo1(i: Nat, j: Nat) -> Real:
    return qm_overlap(ua(), 0, i, ua(), 0, j)
@table(uN() + 1, uN() + 1)
def us1(i: Nat, j: Nat) -> Real:
    return qm_slopes(ua(), 0, i, ua(), 0, j)
@table(uN() + 1, uN() + 1, 3)
def ut1(i: Nat, j: Nat, n: Nat) -> Real:
    return qm_triple(ua(), 0, i, ua(), 0, j, 0, 0, n)
@table(uM(), uM())
def uS(p: Nat, q: Nat) -> Real:
    return prod(uo1(um(p, k), um(q, k)) for k in range(3))
@table(uM(), uM())
def uH(p: Nat, q: Nat) -> Real:
    return sum(prod(us1(um(p, j), um(q, j)) if j == k else uo1(um(p, j), um(q, j)) for j in range(3)) / 2 for k in range(3)) + sum(0.023 ** 2 / 2 * prod(ut1(um(p, j), um(q, j), 2 if j == k else 0) for j in range(3)) for k in range(3))
@table(2 * uN() + 1, 2 * uN() + 1)
def upr(i: Nat, t: Nat) -> Real:
    return qm_product(ua(), 0, i, ua(), 0, 0, t)
@table(4 * uN() + 1, 4 * uN() + 1)
def ugc(t: Nat, n: Nat) -> Real:
    return qm_gauss_coefficient(t, n, 0)
@table(12 * uN() + 1)
def ubo(n: Nat) -> Real:
    return (-2 * ua()) ** n * boys(n, 0)
@table(4 * uN() + 1, 4 * uN() + 1, 4 * uN() + 1)
def uR(t: Nat, u: Nat, v: Nat) -> Real:
    return sum(ugc(t, i) * sum(ugc(u, j) * sum(ugc(v, k) * ubo(i + j + k) for k in range(v + 1)) for j in range(u + 1)) for i in range(t + 1))
@table(2 * uN() + 1, 2 * uN() + 1, 2 * uN() + 1, uT())
def uU(t: Nat, u: Nat, v: Nat, q: Nat) -> Real:
    return sum(upr(um(q, 0), i) * sum(upr(um(q, 1), j) * sum(upr(um(q, 2), k) * (uR(t + i, u + j, v + k) if (i + j + k) % 2 == 0 else -uR(t + i, u + j, v + k)) for k in range(um(q, 2) + 1)) for j in range(um(q, 1) + 1)) for i in range(um(q, 0) + 1))
@table(uT(), uT())
def uV(q: Nat, p: Nat) -> Real:
    return 2 * pi ** 2 * sqrt(pi / (ua() + ua() + (ua() + ua()))) / ((ua() + ua()) * (ua() + ua())) * sum(upr(um(p, 0), i) * sum(upr(um(p, 1), j) * sum(upr(um(p, 2), k) * uU(i, j, k, q) for k in range(um(p, 2) + 1)) for j in range(um(p, 1) + 1)) for i in range(um(p, 0) + 1))
@table(uD(), 12, uM(), uT())
def uK1(a: Nat, i: Nat, m: Nat, t: Nat) -> Real:
    return sum(uC(a, i, p) * uV(t, uad(p, m)) for p in range(uM()))
@table(uD(), 66, uM(), uM())
def uKx(a: Nat, k: Nat, m: Nat, n: Nat) -> Real:
    i = 1 + sum(1 if (t + 1) * (t + 2) <= 2 * k else 0 for t in range(11))
    return sum(uC(a, k - i * (i - 1) // 2, p) * uK1(a, i, m, uad(p, n)) for p in range(uM()))
def uss(i: Nat, j: Nat) -> Real:
    return 1 if i // 6 == j // 6 else 0
@table(uD(), 66, uM(), uM())
def uKy(a: Nat, k: Nat, m: Nat, n: Nat) -> Real:
    i = 1 + sum(1 if (t + 1) * (t + 2) <= 2 * k else 0 for t in range(11))
    return uKx(a, k, m, n) - uss(i, k - i * (i - 1) // 2) * uKx(a, k, n, m)
@table(uD(), uG(), 12, uM())
def uB(b: Nat, g: Nat, i: Nat, m: Nat) -> Real:
    return sum(uC(b, i if ufl(g) % 2 == 0 else 11 - i, p) * prod(usg(g, k) ** um(p, k) for k in range(3)) if uix(g, p) == m else 0 for p in range(uM()))
@table(uD(), 12, uM())
def uCS(a: Nat, i: Nat, m: Nat) -> Real:
    return sum(uC(a, i, p) * uS(p, m) for p in range(uM()))
@table(uD(), 12, uM())
def uCH(a: Nat, i: Nat, m: Nat) -> Real:
    return sum(uC(a, i, p) * uH(p, m) for p in range(uM()))
def uov(a: Nat, b: Nat, g: Nat, i: Nat, j: Nat) -> Real:
    return uss(i, j) * sum(uCS(a, i, m) * uB(b, g, j, m) for m in range(uM()))
def udet(a: Nat, b: Nat, g: Nat) -> Real:
    @table(12, 12)
    def s0(i: Nat, j: Nat) -> Real:
        return uov(a, b, g, i, j)
    @table(12, 12)
    def s1(i: Nat, j: Nat) -> Real:
        return qm_eliminate(0, i, j, s0(i, j), s0(i, 0), s0(0, j), s0(0, 0))
    @table(12, 12)
    def s2(i: Nat, j: Nat) -> Real:
        return qm_eliminate(1, i, j, s1(i, j), s1(i, 1), s1(1, j), s1(1, 1))
    @table(12, 12)
    def s3(i: Nat, j: Nat) -> Real:
        return qm_eliminate(2, i, j, s2(i, j), s2(i, 2), s2(2, j), s2(2, 2))
    @table(12, 12)
    def s4(i: Nat, j: Nat) -> Real:
        return qm_eliminate(3, i, j, s3(i, j), s3(i, 3), s3(3, j), s3(3, 3))
    … (23 more lines like those above)
        return qm_eliminate(11, i, j, s11(i, j), s11(i, 11), s11(11, j), s11(11, 11))
    return s0(0, 0) * s1(1, 1) * s2(2, 2) * s3(3, 3) * s4(4, 4) * s5(5, 5) * s6(6, 6) * s7(7, 7) * s8(8, 8) * s9(9, 9) * s10(10, 10) * s11(11, 11)
def uel(a: Nat, b: Nat, g: Nat) -> Real:
    @table(12, 12)
    def s0(i: Nat, j: Nat) -> Real:
        return uov(a, b, g, i, j)
    @table(12, 12)
    def s1(i: Nat, j: Nat) -> Real:
        return qm_eliminate(0, i, j, s0(i, j), s0(i, 0), s0(0, j), s0(0, 0))
    @table(12, 12)
    def s2(i: Nat, j: Nat) -> Real:
        return qm_eliminate(1, i, j, s1(i, j), s1(i, 1), s1(1, j), s1(1, 1))
    @table(12, 12)
    def s3(i: Nat, j: Nat) -> Real:
        return qm_eliminate(2, i, j, s2(i, j), s2(i, 2), s2(2, j), s2(2, 2))
    @table(12, 12)
    def s4(i: Nat, j: Nat) -> Real:
        return qm_eliminate(3, i, j, s3(i, j), s3(i, 3), s3(3, j), s3(3, 3))
    … (23 more lines like those above)
        return qm_eliminate(11, i, j, s11(i, j), s11(i, 11), s11(11, j), s11(11, 11))
    @table(12, uM())
    def X(i: Nat, m: Nat) -> Real:
        return sum(s12(k, i) * uB(b, g, k, m) for k in range(12))
    return sum(uCH(a, i, m) * X(i, m) for i in range(12) for m in range(uM())) + sum(X(i, m) * sum(uKy(a, i * (i - 1) // 2 + j, m, n) * X(j, n) for n in range(uM())) for i in range(12) for j in range(i) for m in range(uM()))
@table(uD(), uD(), uG())
def udt(a: Nat, b: Nat, g: Nat) -> Real:
    return udet(a, b, g)
assert all(udt(a, b, g) != 0 for a in range(uD()) for b in range(uD()) for g in range(uG()))
@table(uD(), uD())
def uF(a: Nat, b: Nat) -> Real:
    return sum(uch(g) * (udt(a, b, g) * (uel(a, b, g) - uE())) for g in range(uG())) if b <= a else 0
assert show(sum(uw(a) * uF(max(a, b), min(a, b)) * uw(b) for a in range(uD()) for b in range(uD()))) < 0
assert 0 < uG()

assert 4.050940 <= lowE() and uE() <= 4.108974
```

The certificate's arrays, by value or by size: a0 = 0.006325000000000001; fd: 4 × 17 × 18 × 18; f0: 4 × 17 × 18; sg: 4 × 17 × 18; nJ = [9, 17, 1, 17]; nn = [5, 18, 2, 1]; nc = [580, 218]; msh: 2 × 581; cs = -0.14751086354255677; ns = 29; sl = [0, 0, 0, 0, 0, 1, 1, 1, 1, 1, 2, 2, 2, 2, 3, 3, 3, 3, 4, 4, 4, 5, 5, 5, 6, 6, 7, 7, 8]; od: 29 × 9; zd: 9 × 18 × 29 × 29; L1: 18 × 67 × 67; y1: 29 × 29; nR = 460; pos: 17 × 29 × 29; tri: 9 × 9 × 17; Ld: 6 × 17 × 460 × 460; cg: 9 × 17 × 9 × 17 × 33 × 17; nz: 17 × 17 × 33; z0 = -0.8239623477711575; ep1 = 1e-11; ep2 = 1e-15; epw = 3e-10; lowE = 4.05094031163907; uM = 165; uT = 969; uN = 8; uD = 9; uG = 96; ua = 0.00805; uE = 4.108973023437616; um: 969 × 3; uad: 165 × 165; uC: 9 × 12 × 165; uw: 9; upm: 96 × 3; usg: 96 × 3; ufl: 96; uch: 96; udv: 96 × 96; uix: 96 × 165; cl: 17 × 460; ml: 17 × 17 × 17 × 17; mn: 17 × 17 × 17 × 17; ms: 17 × 17 × 17 × 17; jl: 8 × 9 × 9 × 9 × 9; jn: 8 × 9 × 9 × 9 × 9; live: 2 × 9 × 9 × 17.

The calls to `show` printed:

```text
[4.050940312639069458365125 +/- 2.85e-25]
[-1.149999998323766719672493e-6 +/- 1.46e-25]
```

## Proof

Comments that start with `-->` or `/->` are Lean's own output: what is new in the first goal and its hypotheses before the next tactic, apart from very long entries. In them, … is a subterm that hasn't changed since that goal or hypothesis was last shown.

```lean
-- Left out here: 1306 repetitive declarations (Config, unit, unitOf, …, trial_internal).
section
noncomputable section
namespace Z
open QM Finset
def Sys : Particles 12 := (molecule 12 6 []).perturb (trap ![0.023, 0.023, 0.023])
lemma nsq (x : Space) : ‖x‖^2 = ∑ k, x k ^ 2 := by simp [EuclideanSpace.norm_sq_eq]
lemma half {n} (f : Fin n → Fin n → ℝ) (h : ∀ i j, f i j = f j i) (h0 : ∀ i, f i i = 0) :
    (∑ i, ∑ j, f i j) / 2 = ∑ i, ∑ j ∈ Iio i, f i j := …  -- left out, as it's much like another proof
lemma pot0 (x) : Sys.potential x = ∑ i, 0.023^2/2*‖x i‖^2 + ∑ i, ∑ j ∈ Iio i, 1/‖x i - x j‖ := by
  simp only [Sys, Particles.perturb, molecule, coulomb, nuclearRepulsion, trap, List.map_nil, List.sum_nil, sub_zero, add_zero]
  rw [add_comm]; congr 1
  refine sum_congr rfl fun i _ => ?_
  simp [nsq, Fin.sum_univ_three]; ring
lemma pot (x) : Sys.potential x = ∑ i, 0.023^2/2*‖x i‖^2 + (∑ i, ∑ j, 1/‖x i - x j‖)/2 := by
  rw [pot0, half] <;> simp [norm_sub_rev]
lemma reg : Regular Sys :=
  (regular_molecule 12 6 []).perturb (by unfold trap; fun_prop) 0 fun x => by unfold trap; positivity
macro "sc " x:Lean.Parser.Term.funBinder h:Lean.Parser.Term.funBinder : tactic => `(tactic| refine Finset.sum_congr rfl fun $x $h => ?_)
macro "scs" : tactic => `(tactic| repeat (with_reducible_and_instances refine Finset.sum_congr rfl fun _ _ => ?_))
lemma comm3 {α β γ M} [AddCommMonoid M] (s : Finset α) (t : Finset β) (u : Finset γ) (f : α → β → γ → M) :
    ∑ a ∈ s, ∑ b ∈ t, ∑ c ∈ u, f a b c = ∑ c ∈ u, ∑ a ∈ s, ∑ b ∈ t, f a b c := sum_comm_cycle
lemma comm4 {α β γ δ M} [AddCommMonoid M] (s : Finset α) (t : Finset β) (u : Finset γ) (v : Finset δ) (f : α → β → γ → δ → M) :
    ∑ a ∈ s, ∑ b ∈ t, ∑ c ∈ u, ∑ d ∈ v, f a b c d = ∑ c ∈ u, ∑ d ∈ v, ∑ a ∈ s, ∑ b ∈ t, f a b c d := by
  rw [comm3]; sc c _; rw [comm3]
end Z
end
end

-- Module AP
section
namespace AP
open QM Finset
noncomputable def ch (w q : ℝ) : ℕ → ℝ
 | 0 => 1
 | 1 => w
 | n+2 => 2*w*ch w q (n+1) - q*ch w q n
theorem c0 (w q : ℝ) : ch w q 0 = 1 := by rw [ch]
theorem l0_0 (z : ℝ) : legendreFactor 0 z 1 0 = 1 := by
  rw [legendreFactor]; /-> ⊢ ∏ i ∈ range 0, (2 * ↑i + 1) = 1 -/ norm_num [prod_range_succ] <;> ring
theorem l0_1 (z : ℝ) : legendreFactor 0 z 1 1 = z := by
  rw [legendreFactor]; /-> ⊢ (2 * ↑0 + 1) * z * ∏ i ∈ range 0, (2 * ↑i + 1) = z -/ norm_num [prod_range_succ] <;> ring
theorem l0_2 (z : ℝ) : legendreFactor 0 z 1 2 = 3*z^2/2 - 1/2 := by
  rw [legendreFactor, l0_1, l0_0]; push_cast; /-> ⊢ ((2 * 0 + 2 * 0 + 3) * z * z - (0 + 2 * 0 + 1) * 1 * 1) / (0 + 2) = 3 * z ^ 2 / 2 - 1 / 2 -/ ring
theorem l0_3 (z : ℝ) : legendreFactor 0 z 1 3 = 5*z^3/2 - 3*z/2 := by
  rw [legendreFactor, l0_2, l0_1]; push_cast; /-> ⊢ ((2 * 1 + 2 * 0 + 3) * z * (3 * z ^ 2 / 2 - 1 / 2) - (1 + 2 * 0 + 1) * 1 * z) / (1 + 2) = 5 * z ^ 3 / 2 - 3 * z / 2 -/ ring
theorem l0_4 (z : ℝ) : legendreFactor 0 z 1 4 = 35*z^4/8 - 15*z^2/4 + 3/8 := by
  rw [legendreFactor, l0_3, l0_2]; push_cast; /-> ⊢ ((2 * 2 + 2 * 0 + 3) * z * (5 * z ^ 3 / 2 - 3 * z / 2) - (2 + 2 * 0 + 1) * 1 * (3 * z ^ 2 / 2 - 1 / 2)) / (2 + 2) = … -/ ring
theorem l0_5 (z : ℝ) : legendreFactor 0 z 1 5 = 63*z^5/8 - 35*z^3/4 + 15*z/8 := by
  rw [legendreFactor, l0_4, l0_3]; push_cast; /-> ⊢ ((2 * 3 + 2 * 0 + 3) * z * (35 * z ^ 4 / 8 - 15 * z ^ 2 / 4 + 3 / 8) - (3 + 2 * 0 + 1) * 1 * (5 * z ^ 3 / 2 - 3 * z / 2)) / (3 + 2) = … -/ ring

-- Left out here: 11 repetitive declarations (l0_6, l0_7, l0_8, …, l0_16).
theorem c1 (w q : ℝ) : ch w q 1 = w := by rw [ch]
theorem l1_0 (z : ℝ) : legendreFactor 1 z 1 0 = 1 := by
  rw [legendreFactor]; norm_num [prod_range_succ] <;> ring
theorem l1_1 (z : ℝ) : legendreFactor 1 z 1 1 = 3*z := by
  rw [legendreFactor]; /-> ⊢ (2 * ↑1 + 1) * z * ∏ i ∈ range 1, (2 * ↑i + 1) = 3 * z -/ norm_num [prod_range_succ] <;> ring

-- Left out here: 14 repetitive declarations (l1_2, l1_3, l1_4, …, l1_15).
theorem c2 (w q : ℝ) : ch w q 2 = -q + 2*w^2 := by rw [ch, c1, c0]; ring

-- Left out here: 15 repetitive declarations (l2_0, l2_1, l2_2, …, l2_14).
theorem c3 (w q : ℝ) : ch w q 3 = -3*q*w + 4*w^3 := by rw [ch, c2, c1]; ring

-- Left out here: 14 repetitive declarations (l3_0, l3_1, l3_2, …, l3_13).
theorem c4 (w q : ℝ) : ch w q 4 = q^2 - 8*q*w^2 + 8*w^4 := by rw [ch, c3, c2]; ring

-- Left out here: 13 repetitive declarations (l4_0, l4_1, l4_2, …, l4_12).
theorem c5 (w q : ℝ) : ch w q 5 = 5*q^2*w - 20*q*w^3 + 16*w^5 := by rw [ch, c4, c3]; ring

-- Left out here: 12 repetitive declarations (l5_0, l5_1, l5_2, …, l5_11).
theorem c6 (w q : ℝ) : ch w q 6 = -q^3 + 18*q^2*w^2 - 48*q*w^4 + 32*w^6 := by rw [ch, c5, c4]; ring

-- Left out here: 11 repetitive declarations (l6_0, l6_1, l6_2, …, l6_10).
theorem c7 (w q : ℝ) : ch w q 7 = -7*q^3*w + 56*q^2*w^3 - 112*q*w^5 + 64*w^7 := by rw [ch, c6, c5]; ring

-- Left out here: 10 repetitive declarations (l7_0, l7_1, l7_2, …, l7_9).
theorem c8 (w q : ℝ) : ch w q 8 = q^4 - 32*q^3*w^2 + 160*q^2*w^4 - 256*q*w^6 + 128*w^8 := by rw [ch, c7, c6]; ring
theorem l8_0 (z : ℝ) : legendreFactor 8 z 1 0 = 2027025 := by
  rw [legendreFactor]; norm_num [prod_range_succ] <;> ring
theorem l8_1 (z : ℝ) : legendreFactor 8 z 1 1 = 34459425*z := by
  rw [legendreFactor]; norm_num [prod_range_succ] <;> ring
theorem l8_2 (z : ℝ) : legendreFactor 8 z 1 2 = 654729075*z^2/2 - 34459425/2 := by
  rw [legendreFactor, l8_1, l8_0]; push_cast; ring
theorem l8_3 (z : ℝ) : legendreFactor 8 z 1 3 = 4583103525*z^3/2 - 654729075*z/2 := by
  rw [legendreFactor, l8_2, l8_1]; push_cast; ring
theorem l8_4 (z : ℝ) : legendreFactor 8 z 1 4 = 105411381075*z^4/8 - 13749310575*z^2/4 + 654729075/8 := by
  rw [legendreFactor, l8_3, l8_2]; push_cast; ring
theorem l8_5 (z : ℝ) : legendreFactor 8 z 1 5 = 527056905375*z^5/8 - 105411381075*z^3/4 + 13749310575*z/8 := by
  rw [legendreFactor, l8_4, l8_3]; push_cast; ring
theorem l8_6 (z : ℝ) : legendreFactor 8 z 1 6 = 4743512148375*z^6/16 - 2635284526875*z^4/16 + 316234143225*z^2/16 - 4583103525/16 := by
  rw [legendreFactor, l8_5, l8_4]; push_cast; ring
theorem l8_7 (z : ℝ) : legendreFactor 8 z 1 7 = 19651693186125*z^7/16 - 14230536445125*z^5/16 + 2635284526875*z^3/16 - 105411381075*z/16 := by
  rw [legendreFactor, l8_6, l8_5]; push_cast; ring
theorem l8_8 (z : ℝ) : legendreFactor 8 z 1 8 = 609202488769875*z^8/128 - 137561852302875*z^6/32 + 71152682225625*z^4/64 - 2635284526875*z^2/32 + 105411381075/128 := by
  rw [legendreFactor, l8_7, l8_6]; push_cast; ring
theorem c9 (w q : ℝ) : ch w q 9 = 9*q^4*w - 120*q^3*w^3 + 432*q^2*w^5 - 576*q*w^7 + 256*w^9 := by rw [ch, c8, c7]; ring
theorem l9_0 (z : ℝ) : legendreFactor 9 z 1 0 = 34459425 := by
  rw [legendreFactor]; norm_num [prod_range_succ] <;> ring
theorem l9_1 (z : ℝ) : legendreFactor 9 z 1 1 = 654729075*z := by
  rw [legendreFactor]; norm_num [prod_range_succ] <;> ring
theorem l9_2 (z : ℝ) : legendreFactor 9 z 1 2 = 13749310575*z^2/2 - 654729075/2 := by
  rw [legendreFactor, l9_1, l9_0]; push_cast; ring
theorem l9_3 (z : ℝ) : legendreFactor 9 z 1 3 = 105411381075*z^3/2 - 13749310575*z/2 := by
  rw [legendreFactor, l9_2, l9_1]; push_cast; ring
theorem l9_4 (z : ℝ) : legendreFactor 9 z 1 4 = 2635284526875*z^4/8 - 316234143225*z^2/4 + 13749310575/8 := by
  rw [legendreFactor, l9_3, l9_2]; push_cast; ring
theorem l9_5 (z : ℝ) : legendreFactor 9 z 1 5 = 14230536445125*z^5/8 - 2635284526875*z^3/4 + 316234143225*z/8 := by
  rw [legendreFactor, l9_4, l9_3]; push_cast; ring
theorem l9_6 (z : ℝ) : legendreFactor 9 z 1 6 = 137561852302875*z^6/16 - 71152682225625*z^4/16 + 7905853580625*z^2/16 - 105411381075/16 := by
  rw [legendreFactor, l9_5, l9_4]; push_cast; ring
theorem l9_7 (z : ℝ) : legendreFactor 9 z 1 7 = 609202488769875*z^7/16 - 412685556908625*z^5/16 + 71152682225625*z^3/16 - 2635284526875*z/16 := by
  rw [legendreFactor, l9_6, l9_5]; push_cast; ring
theorem c10 (w q : ℝ) : ch w q 10 = -q^5 + 50*q^4*w^2 - 400*q^3*w^4 + 1120*q^2*w^6 - 1280*q*w^8 + 512*w^10 := by rw [ch, c9, c8]; ring
theorem l10_0 (z : ℝ) : legendreFactor 10 z 1 0 = 654729075 := by
  rw [legendreFactor]; norm_num [prod_range_succ] <;> ring
theorem l10_1 (z : ℝ) : legendreFactor 10 z 1 1 = 13749310575*z := by
  rw [legendreFactor]; norm_num [prod_range_succ] <;> ring
theorem l10_2 (z : ℝ) : legendreFactor 10 z 1 2 = 316234143225*z^2/2 - 13749310575/2 := by
  rw [legendreFactor, l10_1, l10_0]; push_cast; ring
theorem l10_3 (z : ℝ) : legendreFactor 10 z 1 3 = 2635284526875*z^3/2 - 316234143225*z/2 := by
  rw [legendreFactor, l10_2, l10_1]; push_cast; ring
theorem l10_4 (z : ℝ) : legendreFactor 10 z 1 4 = 71152682225625*z^4/8 - 7905853580625*z^2/4 + 316234143225/8 := by
  rw [legendreFactor, l10_3, l10_2]; push_cast; ring
theorem l10_5 (z : ℝ) : legendreFactor 10 z 1 5 = 412685556908625*z^5/8 - 71152682225625*z^3/4 + 7905853580625*z/8 := by
  rw [legendreFactor, l10_4, l10_3]; push_cast; ring
theorem l10_6 (z : ℝ) : legendreFactor 10 z 1 6 = 4264417421389125*z^6/16 - 2063427784543125*z^4/16 + 213458046676875*z^2/16 - 2635284526875/16 := by
  rw [legendreFactor, l10_5, l10_4]; push_cast; ring
theorem c11 (w q : ℝ) : ch w q 11 = -11*q^5*w + 220*q^4*w^3 - 1232*q^3*w^5 + 2816*q^2*w^7 - 2816*q*w^9 + 1024*w^11 := by rw [ch, c10, c9]; ring
theorem l11_0 (z : ℝ) : legendreFactor 11 z 1 0 = 13749310575 := by
  rw [legendreFactor]; norm_num [prod_range_succ] <;> ring
theorem l11_1 (z : ℝ) : legendreFactor 11 z 1 1 = 316234143225*z := by
  rw [legendreFactor]; norm_num [prod_range_succ] <;> ring
theorem l11_2 (z : ℝ) : legendreFactor 11 z 1 2 = 7905853580625*z^2/2 - 316234143225/2 := by
  rw [legendreFactor, l11_1, l11_0]; push_cast; ring
theorem l11_3 (z : ℝ) : legendreFactor 11 z 1 3 = 71152682225625*z^3/2 - 7905853580625*z/2 := by
  rw [legendreFactor, l11_2, l11_1]; push_cast; ring
theorem l11_4 (z : ℝ) : legendreFactor 11 z 1 4 = 2063427784543125*z^4/8 - 213458046676875*z^2/4 + 7905853580625/8 := by
  rw [legendreFactor, l11_3, l11_2]; push_cast; ring
theorem l11_5 (z : ℝ) : legendreFactor 11 z 1 5 = 12793252264167375*z^5/8 - 2063427784543125*z^3/4 + 213458046676875*z/8 := by
  rw [legendreFactor, l11_4, l11_3]; push_cast; ring
theorem c12 (w q : ℝ) : ch w q 12 = q^6 - 72*q^5*w^2 + 840*q^4*w^4 - 3584*q^3*w^6 + 6912*q^2*w^8 - 6144*q*w^10 + 2048*w^12 := by rw [ch, c11, c10]; ring
theorem l12_0 (z : ℝ) : legendreFactor 12 z 1 0 = 316234143225 := by
  rw [legendreFactor]; norm_num [prod_range_succ] <;> ring
theorem l12_1 (z : ℝ) : legendreFactor 12 z 1 1 = 7905853580625*z := by
  rw [legendreFactor]; norm_num [prod_range_succ] <;> ring
theorem l12_2 (z : ℝ) : legendreFactor 12 z 1 2 = 213458046676875*z^2/2 - 7905853580625/2 := by
  rw [legendreFactor, l12_1, l12_0]; push_cast; ring
theorem l12_3 (z : ℝ) : legendreFactor 12 z 1 3 = 2063427784543125*z^3/2 - 213458046676875*z/2 := by
  rw [legendreFactor, l12_2, l12_1]; push_cast; ring
theorem l12_4 (z : ℝ) : legendreFactor 12 z 1 4 = 63966261320836875*z^4/8 - 6190283353629375*z^2/4 + 213458046676875/8 := by
  rw [legendreFactor, l12_3, l12_2]; push_cast; ring
theorem c13 (w q : ℝ) : ch w q 13 = 13*q^6*w - 364*q^5*w^3 + 2912*q^4*w^5 - 9984*q^3*w^7 + 16640*q^2*w^9 - 13312*q*w^11 + 4096*w^13 := by rw [ch, c12, c11]; ring
theorem l13_0 (z : ℝ) : legendreFactor 13 z 1 0 = 7905853580625 := by
  rw [legendreFactor]; norm_num [prod_range_succ] <;> ring
theorem l13_1 (z : ℝ) : legendreFactor 13 z 1 1 = 213458046676875*z := by
  rw [legendreFactor]; norm_num [prod_range_succ] <;> ring
theorem l13_2 (z : ℝ) : legendreFactor 13 z 1 2 = 6190283353629375*z^2/2 - 213458046676875/2 := by
  rw [legendreFactor, l13_1, l13_0]; push_cast; ring
theorem l13_3 (z : ℝ) : legendreFactor 13 z 1 3 = 63966261320836875*z^3/2 - 6190283353629375*z/2 := by
  rw [legendreFactor, l13_2, l13_1]; push_cast; ring
theorem c14 (w q : ℝ) : ch w q 14 = -q^7 + 98*q^6*w^2 - 1568*q^5*w^4 + 9408*q^4*w^6 - 26880*q^3*w^8 + 39424*q^2*w^10 - 28672*q*w^12 + 8192*w^14 := by rw [ch, c13, c12]; ring
theorem l14_0 (z : ℝ) : legendreFactor 14 z 1 0 = 213458046676875 := by
  rw [legendreFactor]; norm_num [prod_range_succ] <;> ring
theorem l14_1 (z : ℝ) : legendreFactor 14 z 1 1 = 6190283353629375*z := by
  rw [legendreFactor]; norm_num [prod_range_succ] <;> ring
theorem l14_2 (z : ℝ) : legendreFactor 14 z 1 2 = 191898783962510625*z^2/2 - 6190283353629375/2 := by
  rw [legendreFactor, l14_1, l14_0]; push_cast; ring
theorem c15 (w q : ℝ) : ch w q 15 = -15*q^7*w + 560*q^6*w^3 - 6048*q^5*w^5 + 28800*q^4*w^7 - 70400*q^3*w^9 + 92160*q^2*w^11 - 61440*q*w^13 + 16384*w^15 := by rw [ch, c14, c13]; /-> ⊢ 2 * w * (-q ^ 7 + 98 * q ^ 6 * w ^ 2 - 1568 * q ^ 5 * w ^ 4 + 9408 * q ^ 4 * w ^ 6 - 26880 * q ^ 3 * w ^ 8 + 39424 * q ^ 2 * w ^ 10 - 28672 * q * w ^ 12 + 8192 * w ^ 14) - q * (13 * q ^ 6 * w - 364 * q ^ 5 * w ^ 3 + 2912 * q ^ 4 * w ^ 5 - 9984 * q ^ 3 * w ^ 7 + 16640 * q ^ 2 * w ^ 9 - 13312 * q * w ^ 11 + 4096 * w ^ 13) = … -/ ring
theorem l15_0 (z : ℝ) : legendreFactor 15 z 1 0 = 6190283353629375 := by
  rw [legendreFactor]; norm_num [prod_range_succ] <;> ring
theorem l15_1 (z : ℝ) : legendreFactor 15 z 1 1 = 191898783962510625*z := by
  rw [legendreFactor]; norm_num [prod_range_succ] <;> ring
theorem c16 (w q : ℝ) : ch w q 16 = q^8 - 128*q^7*w^2 + 2688*q^6*w^4 - 21504*q^5*w^6 + 84480*q^4*w^8 - 180224*q^3*w^10 + 212992*q^2*w^12 - 131072*q*w^14 + 32768*w^16 := by rw [ch, c15, c14]; /-> ⊢ 2 * w * (-15 * q ^ 7 * w + 560 * q ^ 6 * w ^ 3 - 6048 * q ^ 5 * w ^ 5 + 28800 * q ^ 4 * w ^ 7 - 70400 * q ^ 3 * w ^ 9 + 92160 * q ^ 2 * w ^ 11 - 61440 * q * w ^ 13 + 16384 * w ^ 15) - q * (-q ^ 7 + 98 * q ^ 6 * w ^ 2 - 1568 * q ^ 5 * w ^ 4 + 9408 * q ^ 4 * w ^ 6 - 26880 * q ^ 3 * w ^ 8 + 39424 * q ^ 2 * w ^ 10 - 28672 * q * w ^ 12 + 8192 * w ^ 14) = … -/ ring
theorem l16_0 (z : ℝ) : legendreFactor 16 z 1 0 = 191898783962510625 := by
  rw [legendreFactor]; norm_num [prod_range_succ] <;> ring
def St (l : ℕ) : Prop := ∀ z y t : ℝ, ∑ m ∈ range (l+1), (if m = 0 then 1 else 2) * ((l-m).factorial / (l+m).factorial : ℝ) * legendreFactor m z 1 (l-m) * legendreFactor m y 1 (l-m) * ch t ((1-z^2)*(1-y^2)) m = legendreFactor 0 (t+z*y) 1 l
theorem a0 : St 0 := by
  intro z y t
  --> z y t : ℝ
  --> ⊢ ∑ m ∈ range (0 + 1), (if m = 0 then 1 else 2) * (↑(0 - m).factorial / ↑(0 + m).factorial) * legendreFactor m z 1 (0 - m) * legendreFactor m y 1 (0 - m) * ch t ((1 - z ^ 2) * (1 - y ^ 2)) m = legendreFactor 0 (t + z * y) 1 0
  simp only [sum_range_succ, sum_range_zero, Nat.reduceSub, Nat.reduceAdd, c0, l0_0, Nat.factorial, Nat.succ_eq_add_one, Nat.reduceMul, Nat.reduceEqDiff, ↓reduceIte, one_ne_zero, OfNat.ofNat_ne_zero]
  --> ⊢ 0 + 1 * (↑1 / ↑1) * 1 * 1 * 1 = 1
  push_cast
  --> ⊢ 0 + 1 * (1 / 1) * 1 * 1 * 1 = 1
  ring
theorem a1 : St 1 := by
  intro z y t
  --> z y t : ℝ
  --> ⊢ ∑ m ∈ range (1 + 1), (if m = 0 then 1 else 2) * (↑(1 - m).factorial / ↑(1 + m).factorial) * legendreFactor m z 1 (1 - m) * legendreFactor m y 1 (1 - m) * ch t ((1 - z ^ 2) * (1 - y ^ 2)) m = legendreFactor 0 (t + z * y) 1 1
  simp only [sum_range_succ, sum_range_zero, Nat.reduceSub, Nat.reduceAdd, c0, l0_1, c1, l1_0, Nat.factorial, Nat.succ_eq_add_one, Nat.reduceMul, Nat.reduceEqDiff, ↓reduceIte, one_ne_zero, OfNat.ofNat_ne_zero]
  --> ⊢ 0 + 1 * (↑1 / ↑1) * z * y * 1 + 2 * (↑1 / ↑2) * 1 * 1 * t = t + z * y
  push_cast
  --> ⊢ 0 + 1 * (1 / 1) * z * y * 1 + 2 * (1 / 2) * 1 * 1 * t = t + z * y
  ring
theorem a2 : St 2 := by
  intro z y t
  --> z y t : ℝ
  --> ⊢ ∑ m ∈ range (2 + 1), (if m = 0 then 1 else 2) * (↑(2 - m).factorial / ↑(2 + m).factorial) * legendreFactor m z 1 (2 - m) * legendreFactor m y 1 (2 - m) * ch t ((1 - z ^ 2) * (1 - y ^ 2)) m = legendreFactor 0 (t + z * y) 1 2
  simp only [sum_range_succ, sum_range_zero, Nat.reduceSub, Nat.reduceAdd, c0, l0_2, c1, l1_1, c2, l2_0, Nat.factorial, Nat.succ_eq_add_one, Nat.reduceMul, Nat.reduceEqDiff, ↓reduceIte, one_ne_zero, OfNat.ofNat_ne_zero]
  --> ⊢ 0 + 1 * (↑2 / ↑2) * (3 * z ^ 2 / 2 - 1 / 2) * (3 * y ^ 2 / 2 - 1 / 2) * 1 + 2 * (↑1 / ↑6) * (3 * z) * (3 * y) * t + 2 * (↑1 / ↑24) * 3 * 3 * (-((1 - z ^ 2) * (1 - y ^ 2)) + 2 * t ^ 2) = 3 * (t + z * y) ^ 2 / 2 - 1 / 2
  push_cast
  --> ⊢ 0 + 1 * (2 / 2) * (3 * z ^ 2 / 2 - 1 / 2) * (3 * y ^ 2 / 2 - 1 / 2) * 1 + 2 * (1 / 6) * (3 * z) * (3 * y) * t + 2 * (1 / 24) * 3 * 3 * … = 3 * (t + z * y) ^ 2 / 2 - 1 / 2
  ring
theorem a3 : St 3 := …  -- left out, as it's much like another proof
theorem a4 : St 4 := …  -- left out, as it's much like another proof
theorem a5 : St 5 := …  -- left out, as it's much like another proof
theorem a6 : St 6 := …  -- left out, as it's much like another proof
theorem a7 : St 7 := …  -- left out, as it's much like another proof
theorem a8 : St 8 := …  -- left out, as it's much like another proof
theorem a9 : St 9 := …  -- left out, as it's much like another proof
theorem a10 : St 10 := …  -- left out, as it's much like another proof
theorem a11 : St 11 := …  -- left out, as it's much like another proof
theorem a12 : St 12 := …  -- left out, as it's much like another proof
theorem a13 : St 13 := …  -- left out, as it's much like another proof
theorem a14 : St 14 := …  -- left out, as it's much like another proof
theorem a15 : St 15 := …  -- left out, as it's much like another proof
theorem a16 : St 16 := …  -- left out, as it's much like another proof
theorem all (l : ℕ) (h : l < 17) : St l := by
  interval_cases l
  --> h : 0 < 17  ⊢ St 0
  exacts [a0, a1, a2, a3, a4, a5, a6, a7, a8, a9, a10, a11, a12, a13, a14, a15, a16]
end AP
end

-- Module Ang
section
noncomputable section
namespace Z
open QM Finset Numerics Real Harmonic
def mz (i : ℕ) : ℤ := if i % 2 = 0 then am i else -am i
lemma mza (i) : (mz i).natAbs = am i := by unfold mz; split_ifs <;> simp
lemma mz0 (i) : mz i = 0 ↔ i = 0 := by unfold mz am; /-> ⊢ (if i % 2 = 0 then ↑((i + 1) / 2) else -↑((i + 1) / 2)) = 0 ↔ i = 0 -/ split_ifs <;> omega
lemma mzp (i) : 0 ≤ mz i ↔ i % 2 = 0 := by unfold mz am; /-> ⊢ (0 ≤ if i % 2 = 0 then ↑((i + 1) / 2) else -↑((i + 1) / 2)) ↔ i % 2 = 0 -/ split_ifs <;> omega
lemma mzm {l i : ℕ} (h : i < 2*l+1) : mz i ∈ Icc (-l : ℤ) l := by rw [mem_Icc]; unfold mz am; split_ifs <;> omega
def Y (l i : ℕ) (x : Space) : ℝ := if i < 2*l+1 then solidHarmonic l (mz i) x else 0
@[fun_prop] lemma cY (l i) : Continuous (Y l i) := by unfold Y; /-> ⊢ Continuous fun x => if i < 2 * l + 1 then solidHarmonic l (mz i) x else 0 -/ split_ifs <;> fun_prop
lemma Yo {l i} (h : i < 2*l+1) (k j) : ∫ x, Y l i x * Y k j x ∂solidAngle = if l = k ∧ i = j then 1 else 0 := by
  by_cases g : j < 2*k+1
  --> g : j < 2 * k + 1
  · simp only [Y, h, g, if_true, solidHarmonic_orthonormal (mzm h) (mzm g)]
    --> ⊢ (if l = k ∧ mz i = mz j then 1 else 0) = if l = k ∧ i = j then 1 else 0
    exact if_congr (by unfold mz am; split_ifs <;> omega) rfl rfl
  --> g : ¬j < 2 * k + 1
  · simp [Y, g]; /-> ⊢ l = k → ¬i = j -/ omega
lemma Y0 (i x) : Y 0 i x = Y 0 i 0 := by
  unfold Y; split_ifs with h
  --> h : i < 2 * 0 + 1  ⊢ solidHarmonic 0 (mz i) x = solidHarmonic 0 (mz i) 0
  · simpa using (solidHarmonic_smul (mzm h) 0 x).symm
  --> h : ¬i < 2 * 0 + 1  ⊢ 0 = 0
  · rfl
lemma Ye {l i} (h : i < 2*l+1) {x : Space} (hx : ‖x‖ = 1) : Y l i x = ysc l i * legendreFactor (am i) (x 2) 1 (l-am i) * planar (phase (mz i)) (am i) x := by
  simp only [Y, h, if_true, solid_eq, scale, raw, mza, mz0, hx, one_pow, ysc, ite_mul, mul_assoc]
def Pl (l : ℕ) (t : ℝ) := legendreFactor 0 t 1 l
@[fun_prop] lemma clf (m j) : Continuous fun t => legendreFactor m t 1 j := by
  induction j using Nat.twoStepInduction <;> simp only [legendreFactor] <;> fun_prop
@[fun_prop] lemma cPl (l) : Continuous (Pl l) := clf 0 l
def Zl (l : ℕ) (t : ℝ) := (2*l+1)/(4*π) * Pl l t
lemma addY {l n} (hl : l < 17) (hn : 2*l+1 ≤ n) {x y : Space} (hx : ‖x‖ = 1) (hy : ‖y‖ = 1) : ∑ i ∈ range n, Y l i x * Y l i y = Zl l (inner ℝ x y) := by
  rw [← sum_subset (range_mono hn) (fun i _ h => by rw [Y, if_neg (by simpa using h), zero_mul])]
  --> ⊢ ∑ x_1 ∈ range (2 * l + 1), Y l x_1 x * Y l x_1 y = Zl l (inner ℝ x y)
  have che (u v : ℂ) (m) : AP.ch (u.re*v.re+u.im*v.im) ((u.re^2+u.im^2)*(v.re^2+v.im^2)) m = (u^m).re*(v^m).re+(u^m).im*(v^m).im := by
    induction m using Nat.twoStepInduction with
    --> ⊢ AP.ch (u.re * v.re + u.im * v.im) … 0 = (u ^ 0).re * (v ^ 0).re + (u ^ 0).im * (v ^ 0).im
    | zero => simp [AP.ch]
    --> ⊢ AP.ch (u.re * v.re + u.im * v.im) … 1 = (u ^ 1).re * (v ^ 1).re + (u ^ 1).im * (v ^ 1).im
    | one => simp [AP.ch]
    --> hn : 2 * l + 1 ≤ n✝
    --> a : AP.ch (u.re * v.re + u.im * v.im) ((u.re ^ 2 + u.im ^ 2) * (v.re ^ 2 + v.im ^ 2)) n = (u ^ n).re * (v ^ n).re + (u ^ n).im * (v ^ n).im
    --> b : AP.ch (u.re * v.re + u.im * v.im) ((u.re ^ 2 + u.im ^ 2) * (v.re ^ 2 + v.im ^ 2)) (n + 1) = (u ^ (n + 1)).re * (v ^ (n + 1)).re + (u ^ (n + 1)).im * (v ^ (n + 1)).im
    --> ⊢ AP.ch (u.re * v.re + u.im * v.im) … (n + 2) = (u ^ (n + 2)).re * (v ^ (n + 2)).re + (u ^ (n + 2)).im * (v ^ (n + 2)).im
    | more n a b => rw [AP.ch, a, b]; simp only [pow_succ, Complex.mul_re, Complex.mul_im]; ring
  have n1 {x : Space} (hx : ‖x‖ = 1) : 1 - x 2^2 = x 0^2+x 1^2 := by have := nsq x; rw [hx, Fin.sum_univ_three] at this; /-> this : 1 ^ 2 = x.ofLp 0 ^ 2 + x.ofLp 1 ^ 2 + x.ofLp 2 ^ 2 -/ linarith
  have e : inner ℝ x y = (x 0*y 0+x 1*y 1) + x 2*y 2 := by simp [PiLp.inner_apply, Fin.sum_univ_three, mul_comm]
  have c := che (x 0 + x 1*Complex.I) (y 0+y 1*Complex.I)
  simp at c
  --> c : ∀ (m : ℕ), AP.ch (x.ofLp 0 * y.ofLp 0 + x.ofLp 1 * y.ofLp 1) ((x.ofLp 0 ^ 2 + x.ofLp 1 ^ 2) * (y.ofLp 0 ^ 2 + y.ofLp 1 ^ 2)) m = ((↑(x.ofLp 0) + ↑(x.ofLp 1) * Complex.I) ^ m).re * ((↑(y.ofLp 0) + ↑(y.ofLp 1) * Complex.I) ^ m).re + ((↑(x.ofLp 0) + ↑(x.ofLp 1) * Complex.I) ^ m).im * ((↑(y.ofLp 0) + ↑(y.ofLp 1) * Complex.I) ^ m).im
  rw [e, Zl, Pl, ← AP.all l hl, n1 hx, n1 hy, mul_sum]; simp only [c]
  have sp (f : ℕ → ℝ) (k) : ∑ i ∈ range (2*k+1), f i = ∑ m ∈ range k, (f (2*m+1) + f (2*m+2)) + f 0 := by
    induction k with
    --> ⊢ ∑ i ∈ range (2 * 0 + 1), f i = ∑ m ∈ range 0, (f (2 * m + 1) + f (2 * m + 2)) + f 0
    | zero => simp
    --> ih : ∑ i ∈ range (2 * k + 1), f i = ∑ m ∈ range k, (f (2 * m + 1) + f (2 * m + 2)) + f 0
    --> ⊢ ∑ i ∈ range (2 * (k + 1) + 1), f i = ∑ m ∈ range (k + 1), (f (2 * m + 1) + f (2 * m + 2)) + f 0
    | succ k ih => rw [show 2*(k+1)+1 = 2*k+1+1+1 by ring, sum_range_succ, sum_range_succ, ih, sum_range_succ]; /-> ⊢ ∑ m ∈ range k, (f (2 * m + 1) + f (2 * m + 2)) + f 0 + f (2 * k + 1) + f (2 * k + 2) = ∑ x ∈ range k, (f (2 * x + 1) + f (2 * x + 2)) + (f (2 * k + 1) + f (2 * k + 2)) + f 0 -/ ring
  have yy {i} (h : i < 2*l+1) : Y l i x * Y l i y = (ysc l i)^2 * (legendreFactor (am i) (x 2) 1 (l-am i) * planar (phase (mz i)) (am i) x) * (legendreFactor (am i) (y 2) 1 (l-am i) * planar (phase (mz i)) (am i) y) := by rw [Ye h hx, Ye h hy]; /-> ⊢ ysc l i * … * planar (phase (mz i)) (am i) x * (ysc l i * … * planar (phase (mz i)) (am i) y) = ysc l i ^ 2 * (legendreFactor (am i) (x.ofLp 2) 1 (l - am i) * planar (phase (mz i)) (am i) x) * (legendreFactor (am i) (y.ofLp 2) 1 (l - am i) * planar (phase (mz i)) (am i) y) -/ ring
  rw [sp, sum_range_succ']; congr 1
  · sc m hm; rw [mem_range] at hm
    --> m : ℕ;  hm : m < l  ⊢ (long)
    rw [yy (by omega), yy (by omega), ysc, ysc, sq_sqrt (by positivity), sq_sqrt (by positivity)]
    simp [phase, mzp, planar, show am (2*m+1) = m+1 by unfold am; omega, show am (2*m+2) = m+1 by unfold am; omega]; ring
  --> ⊢ Y l 0 x * Y l 0 y = (2 * ↑l + 1) / (4 * π) * ((if 0 = 0 then 1 else 2) * (↑(l - 0).factorial / ↑(l + 0).factorial) * legendreFactor 0 (x.ofLp 2) 1 (l - 0) * legendreFactor 0 (y.ofLp 2) 1 (l - 0) * (((↑(x.ofLp 0) + ↑(x.ofLp 1) * Complex.I) ^ 0).re * ((↑(y.ofLp 0) + ↑(y.ofLp 1) * Complex.I) ^ 0).re + ((↑(x.ofLp 0) + ↑(x.ofLp 1) * Complex.I) ^ 0).im * ((↑(y.ofLp 0) + ↑(y.ofLp 1) * Complex.I) ^ 0).im))
  · rw [yy (by omega), ysc, sq_sqrt (by positivity)]; simp [phase, mzp, planar, am]; /-> ⊢ (2 * ↑l + 1) * ↑l.factorial / (4 * π * ↑l.factorial) * legendreFactor 0 (x.ofLp 2) 1 l * legendreFactor 0 (y.ofLp 2) 1 l = (2 * ↑l + 1) / (4 * π) * (↑l.factorial / ↑l.factorial * legendreFactor 0 (x.ofLp 2) 1 l * legendreFactor 0 (y.ofLp 2) 1 l) -/ ring
lemma lf0 (j m k) (h : j < k) : lf j m k = 0 := by
  induction j using Nat.strong_induction_on generalizing k with | _ j ih =>
  --> ih : ∀ m_1 < j, ∀ (k : ℕ), m_1 < k → lf m_1 m k = 0
  rw [lf]; by_cases h0 : j = 0
  --> h0 : j = 0
  --> ⊢ (if j = 0 then if k = 0 then ∏ i ∈ range m, (2 * ↑i + 1) else 0 else (((2 * ↑j + 2 * ↑m - 1) * if k = 0 then 0 else lf (j - 1) m (k - 1)) - if j = 1 then 0 else (↑j + 2 * ↑m - 1) * lf (j - 2) m k) / ↑j) = 0
  · simp [h0, show k ≠ 0 by omega]
  --> h0 : ¬j = 0
  --> ⊢ (if j = 0 then if k = 0 then ∏ i ∈ range m, (2 * ↑i + 1) else 0 else (((2 * ↑j + 2 * ↑m - 1) * if k = 0 then 0 else lf (j - 1) m (k - 1)) - if j = 1 then 0 else (↑j + 2 * ↑m - 1) * lf (j - 2) m k) / ↑j) = 0
  · simp [h0, ih (j-1) (by omega) (k-1) (by omega), ih (j-2) (by omega) k (by omega)]
lemma lfe (m : ℕ) (z : ℝ) {j n} (h : j < n) : legendreFactor m z 1 j = ∑ k ∈ range n, lf j m k * z^k := by
  induction j using Nat.strong_induction_on generalizing n with | _ j ih =>
  --> ih : ∀ m_1 < j, ∀ {n : ℕ}, m_1 < n → legendreFactor m z 1 m_1 = ∑ k ∈ range n, lf m_1 m k * z ^ k
  by_cases h0 : j = 0
  --> h0 : j = 0
  · subst h0; unfold lf; /-> ih : ∀ m_1 < 0, ∀ {n : ℕ}, m_1 < n → legendreFactor m z 1 m_1 = ∑ k ∈ range n, lf m_1 m k * z ^ k;  h : 0 < n  ⊢ legendreFactor m z 1 0 = ∑ x ∈ range n, (if 0 = 0 then if x = 0 then ∏ i ∈ range m, (2 * ↑i + 1) else 0 else (((2 * ↑0 + 2 * ↑m - 1) * if x = 0 then 0 else lf (0 - 1) m (x - 1)) - if 0 = 1 then 0 else (↑0 + 2 * ↑m - 1) * lf (0 - 2) m x) / ↑0) * z ^ x -/ simp [legendreFactor, h]
  --> h0 : ¬j = 0
  have e : ∑ k ∈ range n, (if k = 0 then 0 else lf (j-1) m (k-1)) * z^k = legendreFactor m z 1 (j-1) * z := by
    obtain _ | n := n; /-> h : j < 0  ⊢ ∑ k ∈ range 0, (if k = 0 then 0 else lf (j - 1) m (k - 1)) * z ^ k = legendreFactor m z 1 (j - 1) * z -/ omega
    --> h : j < n + 1
    --> ⊢ ∑ k ∈ range (n + 1), (if k = 0 then 0 else lf (j - 1) m (k - 1)) * z ^ k = legendreFactor m z 1 (j - 1) * z
    rw [sum_range_succ', ih (j-1) (by omega) (n := n) (by omega)]; /-> ⊢ ∑ k ∈ range n, (if k + 1 = 0 then 0 else lf (j - 1) m (k + 1 - 1)) * z ^ (k + 1) + (if 0 = 0 then 0 else lf (j - 1) m (0 - 1)) * z ^ 0 = (∑ k ∈ range n, lf (j - 1) m k * z ^ k) * z -/ simp [sum_mul, pow_succ, mul_assoc]
  have : ∑ k ∈ range n, lf j m k * z^k = ((2*j+2*m-1) * (legendreFactor m z 1 (j-1) * z) - (if j = 1 then 0 else (j+2*m-1:ℝ)) * legendreFactor m z 1 (j-2))/j := by
    rw [← e, ih (j-2) (by omega) (n := n) (by omega)]; simp only [mul_sum, ← sum_sub_distrib, sum_div]; sc k _
    --> k : ℕ;  x✝ : k ∈ range n
    --> ⊢ lf j m k * z ^ k = ((2 * ↑j + 2 * ↑m - 1) * ((if k = 0 then 0 else lf (j - 1) m (k - 1)) * z ^ k) - … * (lf (j - 2) m k * z ^ k)) / ↑j
    rw [lf, if_neg h0]; /-> ⊢ (((2 * ↑j + 2 * ↑m - 1) * if k = 0 then 0 else lf (j - 1) m (k - 1)) - if j = 1 then 0 else (↑j + 2 * ↑m - 1) * lf (j - 2) m k) / ↑j * z ^ k = … -/ split_ifs <;> ring
  rw [this]; obtain _ | _ | j := j; omega
  --> ih : ∀ m_1 < 0 + 1, ∀ {n : ℕ}, m_1 < n → legendreFactor m z 1 m_1 = ∑ k ∈ range n, lf m_1 m k * z ^ k
  --> h : 0 + 1 < n;  h0 : ¬0 + 1 = 0
  --> e : ∑ k ∈ range n, (if k = 0 then 0 else lf (0 + 1 - 1) m (k - 1)) * z ^ k = legendreFactor m z 1 (0 + 1 - 1) * z
  --> this : ∑ k ∈ range n, lf (0 + 1) m k * z ^ k = ((2 * ↑(0 + 1) + 2 * ↑m - 1) * (legendreFactor m z 1 (0 + 1 - 1) * z) - (if 0 + 1 = 1 then 0 else ↑(0 + 1) + 2 * ↑m - 1) * legendreFactor m z 1 (0 + 1 - 2)) / ↑(0 + 1)
  --> ⊢ legendreFactor m z 1 (0 + 1) = ((2 * ↑(0 + 1) + 2 * ↑m - 1) * (legendreFactor m z 1 (0 + 1 - 1) * z) - (if 0 + 1 = 1 then 0 else ↑(0 + 1) + 2 * ↑m - 1) * legendreFactor m z 1 (0 + 1 - 2)) / ↑(0 + 1)
  all_goals (simp [legendreFactor]; ring)
lemma zme (s n) (h : n+2*s < 80) : ∫ t in 0..π, cos t^n * sin t^(2*s+1) = zm s n := by
  induction s generalizing n with
  --> h : n + 2 * 0 < 80  ⊢ ∫ (t : ℝ) in 0..π, cos t ^ n * sin t ^ (2 * 0 + 1) = zm 0 n
  | zero => rw [zm, if_neg (by omega)]; simp only [mul_comm (cos _^n)]; rw [integral_sin_pow_odd_mul_cos_pow]; /-> ⊢ ∫ (u : ℝ) in cos π..cos 0, u ^ n * (1 - u ^ 2) ^ 0 = if True then (1 - (-1) ^ (n + 1)) / (↑n + 1) else zm (0 - 1) n - zm (0 - 1) (n + 2) -/ simp
  | succ s ih =>
    --> ih : ∀ (n : ℕ), n + 2 * s < 80 → ∫ (t : ℝ) in 0..π, cos t ^ n * sin t ^ (2 * s + 1) = zm s n
    --> h : n + 2 * (s + 1) < 80  ⊢ ∫ (t : ℝ) in 0..π, cos t ^ n * sin t ^ (2 * (s + 1) + 1) = zm (s + 1) n
    rw [zm, if_neg (by omega), if_neg (by omega), Nat.add_sub_cancel, ← ih _ (by omega), ← ih _ (by omega), ← intervalIntegral.integral_sub (Continuous.intervalIntegrable (by fun_prop) _ _) (Continuous.intervalIntegrable (by fun_prop) _ _)]
    --> ⊢ … = ∫ (x : ℝ) in 0..π, cos x ^ n * sin x ^ (2 * s + 1) - cos x ^ (n + 2) * sin x ^ (2 * s + 1)
    congr 1; ext t; /-> t : ℝ  ⊢ … = cos t ^ n * sin t ^ (2 * s + 1) - cos t ^ (n + 2) * sin t ^ (2 * s + 1) -/ linear_combination cos t^n * sin t^(2*s+1) * sin_sq_add_cos_sq t
def tw (m n s t : ℕ) (φ : ℝ) := cos ((m-n:ℝ)*φ + (t-s:ℝ)*(π/2))
lemma tee (m n s t) : ∫ φ in -π..π, tw m n s t φ = te m n s t := by
  unfold te tw; by_cases h : m = n
  --> h : m = n
  --> ⊢ ∫ (φ : ℝ) in -π..π, cos ((↑m - ↑n) * φ + (↑t - ↑s) * (π / 2)) = if m = n then if (s + t) % 2 = 1 then 0 else 2 * π * cos ((↑t - ↑s) * (π / 2)) else 0
  · simp only [h, sub_self, zero_mul, zero_add, if_true, intervalIntegral.integral_const, smul_eq_mul]; split_ifs with g
    --> g : (s + t) % 2 = 1  ⊢ (π - -π) * cos ((↑t - ↑s) * (π / 2)) = 0
    · obtain ⟨k, hk⟩ : ∃ k : ℤ, (t-s:ℤ) = 2*k+1 := ⟨(t-s)/2, by omega⟩
      rw [cos_eq_zero_iff.2 ⟨k, by rw [show (t-s:ℝ) = 2*k+1 by exact_mod_cast hk]; ring⟩, mul_zero]
    --> g : ¬(s + t) % 2 = 1  ⊢ (π - -π) * cos ((↑t - ↑s) * (π / 2)) = 2 * π * cos ((↑t - ↑s) * (π / 2))
    · ring
  --> h : ¬m = n
  --> ⊢ ∫ (φ : ℝ) in -π..π, cos ((↑m - ↑n) * φ + (↑t - ↑s) * (π / 2)) = if m = n then if (s + t) % 2 = 1 then 0 else 2 * π * cos ((↑t - ↑s) * (π / 2)) else 0
  · rw [if_neg h, intervalIntegral.integral_comp_mul_add cos (sub_ne_zero.2 (by exact_mod_cast h)), integral_cos]
    --> ⊢ (↑m - ↑n)⁻¹ • (sin ((↑m - ↑n) * π + (↑t - ↑s) * (π / 2)) - sin ((↑m - ↑n) * -π + (↑t - ↑s) * (π / 2))) = 0
    have := sin_int_mul_pi (m-n); push_cast at this; /-> this : sin ((↑m - ↑n) * π) = 0 -/ simp [sin_add, this]
lemma t3e (i j k) : ∫ φ in -π..π, trig (mz i) φ * trig (mz j) φ * trig (mz k) φ = t3 i j k := by
  have e (i φ) : trig (mz i) φ = cos (am i*φ - (i%2:ℕ)*(π/2)) := by
    simp only [trig, mzp]; /-> ⊢ cos (↑(mz i) * φ + if i % 2 = 0 then 0 else π / 2) = cos (↑(am i) * φ - ↑(i % 2) * (π / 2)) -/ rcases Nat.mod_two_eq_zero_or_one i with h | h <;> simp [mz, h, cos_add, cos_sub]
  have c (a b c : ℝ) : cos a*cos b*cos c = (cos (a+b+c)+cos (a+b-c)+cos (a+c-b)+cos (b+c-a))/4 := by simp only [cos_add, cos_sub, sin_add]; /-> ⊢ cos a * cos b * cos c = ((cos a * cos b - sin a * sin b) * cos c - (sin a * cos b + cos a * sin b) * sin c + ((cos a * cos b - sin a * sin b) * cos c + (sin a * cos b + cos a * sin b) * sin c) + ((cos a * cos c - sin a * sin c) * cos b + (sin a * cos c + cos a * sin c) * sin b) + ((cos b * cos c - sin b * sin c) * cos a + (sin b * cos c + cos b * sin c) * sin a)) / 4 -/ ring
  simp only [t3, ← tee, e, c, intervalIntegral.integral_div, tw]
  simp (disch := exact Continuous.intervalIntegrable (by fun_prop) _ _) only [← intervalIntegral.integral_add]
  congr 2; ext φ; push_cast; /-> φ : ℝ  ⊢ (long) -/ ring_nf
lemma gaunte {a b c} (ha : a < 9) (hb : b < 9) (hc : c < 17) (i j k) : ∫ x, Y a i x * Y b j x * Y c k x ∂solidAngle = gaunt a i b j k c := by
  unfold gaunt
  --> ⊢ … = if i < 2 * a + 1 ∧ j < 2 * b + 1 ∧ k < 2 * c + 1 ∧ (am i + am j + am k) % 2 = 0 then ysc a i * ysc b j * ysc c k * t3 i j k * ∑ x ∈ range (a + 1), lf (a - am i) (am i) x * ∑ y ∈ range (b + 1), lf (b - am j) (am j) y * ∑ z ∈ range (c + 1), lf (c - am k) (am k) z * zm ((am i + am j + am k) / 2) (x + y + z) else 0
  by_cases hi : i < 2*a+1; swap; /-> hi : ¬i < 2 * a + 1 -/ simp [Y, hi]
  --> hi : i < 2 * a + 1
  by_cases hj : j < 2*b+1; swap; /-> hj : ¬j < 2 * b + 1 -/ simp [Y, hj]
  --> hj : j < 2 * b + 1
  by_cases hk : k < 2*c+1; swap; /-> hk : ¬k < 2 * c + 1 -/ simp [Y, hk]
  --> hk : k < 2 * c + 1
  have pl (i θ φ) := planar_direction (mz i) θ φ
  --> pl : ∀ (i : ℕ) (θ φ : ℝ), planar (phase (mz i)) (mz i).natAbs (direction θ φ) = sin θ ^ (mz i).natAbs * trig (mz i) φ
  simp only [mza] at pl
  --> pl : ∀ (i : ℕ) (θ φ : ℝ), planar (phase (mz i)) (am i) (direction θ φ) = sin θ ^ am i * trig (mz i) φ
  have : ∫ x, Y a i x * Y b j x * Y c k x ∂solidAngle = ysc a i*ysc b j*ysc c k*t3 i j k * ∫ t in 0..π, legendreFactor (am i) (cos t) 1 (a-am i) * (legendreFactor (am j) (cos t) 1 (b-am j) * (legendreFactor (am k) (cos t) 1 (c-am k) * sin t^(am i+am j+am k+1))) := by
    rw [integral_solidAngle (by fun_prop), ← intervalIntegral.integral_const_mul]; congr 1; ext t
    --> t : ℝ
    --> ⊢ ∫ (φ : ℝ) in -π..π, sin t * (Y a i (direction t φ) * Y b j (direction t φ) * Y c k (direction t φ)) = … * (… * …)
    rw [← t3e, ← intervalIntegral.integral_const_mul, ← intervalIntegral.integral_mul_const]; congr 1; ext φ
    --> φ : ℝ  ⊢ … = ysc a i * ysc b j * ysc c k * (trig (mz i) φ * trig (mz j) φ * trig (mz k) φ) * …
    have n : ‖direction t φ‖ = 1 := by first | exact norm_direction _ _ | exact Sphere.norm_direction _ _
    simp only [Ye hi n, Ye hj n, Ye hk n, pl, show direction t φ 2 = cos t from rfl]; /-> ⊢ sin t * (ysc a i * … * (sin t ^ am i * trig (mz i) φ) * (ysc b j * … * (sin t ^ am j * trig (mz j) φ)) * (ysc c k * … * (sin t ^ am k * trig (mz k) φ))) = ysc a i * ysc b j * ysc c k * (trig (mz i) φ * trig (mz j) φ * trig (mz k) φ) * (legendreFactor (am i) (cos t) 1 (a - am i) * (legendreFactor (am j) (cos t) 1 (b - am j) * (legendreFactor (am k) (cos t) 1 (c - am k) * sin t ^ (am i + am j + am k + 1)))) -/ ring
  rw [this]; split_ifs with h
  --> h : i < 2 * a + 1 ∧ j < 2 * b + 1 ∧ k < 2 * c + 1 ∧ (am i + am j + am k) % 2 = 0
  --> ⊢ … * ∫ (t : ℝ) in 0..π, legendreFactor (am i) (cos t) 1 (a - am i) * (legendreFactor (am j) (cos t) 1 (b - am j) * (legendreFactor (am k) (cos t) 1 (c - am k) * sin t ^ (am i + am j + am k + 1))) = ysc a i * ysc b j * ysc c k * t3 i j k * …
  · congr 1
    --> ⊢ ∫ (t : ℝ) in 0..π, legendreFactor (am i) (cos t) 1 (a - am i) * (legendreFactor (am j) (cos t) 1 (b - am j) * (legendreFactor (am k) (cos t) 1 (c - am k) * sin t ^ (am i + am j + am k + 1))) = ∑ x ∈ range (a + 1), lf (a - am i) (am i) x * ∑ y ∈ range (b + 1), lf (b - am j) (am j) y * ∑ z ∈ range (c + 1), lf (c - am k) (am k) z * zm ((am i + am j + am k) / 2) (x + y + z)
    obtain ⟨s, hs⟩ : ∃ s, am i+am j+am k = 2*s := ⟨(am i+am j+am k)/2, by omega⟩
    simp only [lfe _ _ (Nat.sub_lt_succ _ _), sum_mul]; simp only [mul_sum]
    rw [hs, Nat.mul_div_cancel_left _ two_pos]
    --> ⊢ ∫ (t : ℝ) in 0..π, ∑ x ∈ range a.succ, ∑ x_1 ∈ range b.succ, ∑ i_1 ∈ range c.succ, lf (a - am i) (am i) x * cos t ^ x * (lf (b - am j) (am j) x_1 * cos t ^ x_1 * (lf (c - am k) (am k) i_1 * cos t ^ i_1 * sin t ^ (2 * s + 1))) = ∑ x ∈ range (a + 1), ∑ x_1 ∈ range (b + 1), ∑ i_1 ∈ range (c + 1), lf (a - am i) (am i) x * (lf (b - am j) (am j) x_1 * (lf (c - am k) (am k) i_1 * zm s (x + x_1 + i_1)))
    rw [intervalIntegral.integral_finsetSum fun _ _ => Continuous.intervalIntegrable (by fun_prop) _ _]; sc x hx
    --> x : ℕ;  hx : x ∈ range (a + 1)
    --> ⊢ ∫ (x_1 : ℝ) in 0..π, ∑ x_2 ∈ range b.succ, ∑ i_1 ∈ range c.succ, lf (a - am i) (am i) x * cos x_1 ^ x * (lf (b - am j) (am j) x_2 * cos x_1 ^ x_2 * (lf (c - am k) (am k) i_1 * cos x_1 ^ i_1 * sin x_1 ^ (2 * s + 1))) = …
    rw [intervalIntegral.integral_finsetSum fun _ _ => Continuous.intervalIntegrable (by fun_prop) _ _]; sc y hy
    --> y : ℕ;  hy : y ∈ range (b + 1)
    --> ⊢ ∫ (x_1 : ℝ) in 0..π, ∑ i_1 ∈ range c.succ, … * (lf (b - am j) (am j) y * cos x_1 ^ y * …) = ∑ i_1 ∈ range (c + 1), lf (a - am i) (am i) x * (lf (b - am j) (am j) y * (lf (c - am k) (am k) i_1 * zm s (x + y + i_1)))
    rw [intervalIntegral.integral_finsetSum fun _ _ => Continuous.intervalIntegrable (by fun_prop) _ _]; sc z hz
    --> z : ℕ;  hz : z ∈ range (c + 1)
    --> ⊢ ∫ (x_1 : ℝ) in 0..π, … * (… * (lf (c - am k) (am k) z * cos x_1 ^ z * sin x_1 ^ (2 * s + 1))) = lf (a - am i) (am i) x * (lf (b - am j) (am j) y * (lf (c - am k) (am k) z * zm s (x + y + z)))
    rw [← zme _ _ (by simp only [mem_range, am] at hx hy hz hs; omega)]; simp only [← intervalIntegral.integral_const_mul]; congr 1; ext t; /-> t : ℝ  ⊢ lf (a - am i) (am i) x * cos t ^ x * (lf (b - am j) (am j) y * cos t ^ y * (lf (c - am k) (am k) z * cos t ^ z * sin t ^ (2 * s + 1))) = lf (a - am i) (am i) x * (lf (b - am j) (am j) y * (lf (c - am k) (am k) z * (cos t ^ (x + y + z) * sin t ^ (2 * s + 1)))) -/ ring
  --> h : ¬(i < 2 * a + 1 ∧ j < 2 * b + 1 ∧ k < 2 * c + 1 ∧ (am i + am j + am k) % 2 = 0)
  --> ⊢ … * ∫ (t : ℝ) in 0..π, legendreFactor (am i) (cos t) 1 (a - am i) * (legendreFactor (am j) (cos t) 1 (b - am j) * (legendreFactor (am k) (cos t) 1 (c - am k) * sin t ^ (am i + am j + am k + 1))) = 0
  · have : t3 i j k = 0 := by
      unfold t3 te; iterate 4 rw [if_neg (by omega)]
      --> ⊢ (0 + 0 + 0 + 0) / 4 = 0
      simp
    simp [this]
def FH (l : ℕ) (f : ℝ → ℝ) : Prop := Continuous f ∧ ∃ κ, ∀ i < 2*l+1, ∀ x : Space, ‖x‖ = 1 → ∫ y, Y l i y * f (inner ℝ x y) ∂solidAngle = κ * Y l i x
lemma FH.lin {l f g h} (hf : FH l f) (hg : FH l g) (a b : ℝ) (e : ∀ t, h t = a*f t+b*g t) : FH l h := by
  obtain ⟨c1, k1, h1⟩ := hf; obtain ⟨c2, k2, h2⟩ := hg
  --> c1 : Continuous f;  k1 : ℝ
  --> h1 : ∀ i < 2 * l + 1, ∀ (x : Space), ‖x‖ = 1 → ∫ (y : Space), Y l i y * f (inner ℝ x y) ∂solidAngle = k1 * Y l i x
  --> c2 : Continuous g;  k2 : ℝ
  --> h2 : ∀ i < 2 * l + 1, ∀ (x : Space), ‖x‖ = 1 → ∫ (y : Space), Y l i y * g (inner ℝ x y) ∂solidAngle = k2 * Y l i x
  rw [funext e]; refine ⟨by fun_prop, a*k1+b*k2, fun i hi x hx => ?_⟩
  --> i : ℕ;  hi : i < 2 * l + 1;  x : Space;  hx : ‖x‖ = 1
  --> ⊢ ∫ (y : Space), Y l i y * (fun x => a * f x + b * g x) (inner ℝ x y) ∂solidAngle = (a * k1 + b * k2) * Y l i x
  simp only [mul_add, mul_left_comm (Y l i _)]
  --> ⊢ ∫ (y : Space), a * (Y l i y * f (inner ℝ x y)) + b * (Y l i y * g (inner ℝ x y)) ∂solidAngle = (a * k1 + b * k2) * Y l i x
  rw [integral_add (integrable_solidAngle (by fun_prop)) (integrable_solidAngle (by fun_prop)), integral_const_mul, integral_const_mul, h1 i hi x hx, h2 i hi x hx]; /-> ⊢ a * (k1 * Y l i x) + b * (k2 * Y l i x) = (a * k1 + b * k2) * Y l i x -/ ring
lemma FH1 (l) {k} (hk : k < 17) : FH l (Pl k) := by
  have : FH l (Zl k) := by
    refine ⟨by unfold Zl; fun_prop, if l = k then 1 else 0, fun i hi x hx => ?_⟩
    --> i : ℕ;  hi : i < 2 * l + 1;  x : Space;  hx : ‖x‖ = 1
    --> ⊢ ∫ (y : Space), Y l i y * Zl k (inner ℝ x y) ∂solidAngle = (if l = k then 1 else 0) * Y l i x
    rw [solidAngle_congr (g := fun y => ∑ j ∈ range (2*k+1), Y k j x * (Y l i y * Y k j y)) fun y hy => by rw [← addY hk le_rfl hx hy, mul_sum]; scs; /-> y : Space;  hy : ‖y‖ = 1;  x✝ : x✝¹ ∈ range (2 * k + 1)  ⊢ Y l i y * (Y k x✝¹ x * Y k x✝¹ y) = Y k x✝¹ x * (Y l i y * Y k x✝¹ y) -/ ring,
      integral_finsetSum _ fun _ _ => integrable_solidAngle (by fun_prop)]
    --> ⊢ ∑ i_1 ∈ range (2 * k + 1), ∫ (a : Space), Y k i_1 x * (Y l i a * Y k i_1 a) ∂solidAngle = (if l = k then 1 else 0) * Y l i x
    simp only [integral_const_mul, Yo hi]; by_cases h : l = k
    --> h : l = k
    --> ⊢ (∑ x_1 ∈ range (2 * k + 1), Y k x_1 x * if l = k ∧ i = x_1 then 1 else 0) = (if l = k then 1 else 0) * Y l i x
    · subst h; /-> hk : l < 17  ⊢ (∑ x_1 ∈ range (2 * l + 1), Y l x_1 x * if l = l ∧ i = x_1 then 1 else 0) = (if l = l then 1 else 0) * Y l i x -/ simp [-Order.lt_add_one_iff, hi]
    --> h : ¬l = k
    --> ⊢ (∑ x_1 ∈ range (2 * k + 1), Y k x_1 x * if l = k ∧ i = x_1 then 1 else 0) = (if l = k then 1 else 0) * Y l i x
    · simp [h]
  exact this.lin this (4*π/(2*k+1)) 0 fun t => by unfold Zl; field_simp; /-> t : ℝ  ⊢ Pl k t * 4 * π = Pl k t * (4 * π + (2 * ↑k + 1) * 0) -/ ring
lemma Prec (k : ℕ) (t : ℝ) : Pl (k+1) t = ((2*k+1)*t*Pl k t - k*Pl (k-1) t)/(k+1) := by
  cases k <;> simp [Pl, legendreFactor]; /-> ⊢ ((2 * ↑n✝ + 3) * t * legendreFactor 0 t 1 (n✝ + 1) - (↑n✝ + 1) * legendreFactor 0 t 1 n✝) / (↑n✝ + 2) = ((2 * (↑n✝ + 1) + 1) * t * legendreFactor 0 t 1 (n✝ + 1) - (↑n✝ + 1) * legendreFactor 0 t 1 n✝) / (↑n✝ + 1 + 1) -/ ring
lemma FH2 (l j k) (h : j+k < 17) : FH l fun t => Pl j t * Pl k t := by
  induction j using Nat.strong_induction_on generalizing k with | _ j ih =>
  --> ih : ∀ m < j, ∀ (k : ℕ), m + k < 17 → FH l fun t => Pl m t * Pl k t
  obtain _ | j := j
  --> ih : ∀ m < 0, ∀ (k : ℕ), m + k < 17 → FH l fun t => Pl m t * Pl k t;  h : 0 + k < 17
  --> ⊢ FH l fun t => Pl 0 t * Pl k t
  · simpa [show ∀ t, Pl 0 t = 1 from fun _ => rfl] using FH1 l (k := k) (by omega)
  --> ih : ∀ m < j + 1, ∀ (k : ℕ), m + k < 17 → FH l fun t => Pl m t * Pl k t;  h : j + 1 + k < 17
  --> ⊢ FH l fun t => Pl (j + 1) t * Pl k t
  have : FH l fun t => t * Pl j t * Pl k t := (ih j (by omega) (k+1) (by omega)).lin (ih j (by omega) (k-1) (by omega)) ((k+1)/(2*k+1)) (k/(2*k+1)) fun t => by rw [Prec]; field_simp; /-> t : ℝ  ⊢ t * Pl j t * Pl k t * (↑k * 2 + 1) = Pl j t * (t * Pl k t * (↑k * 2 + 1) - ↑k * Pl (k - 1) t + ↑k * Pl (k - 1) t) -/ ring
  exact this.lin (ih (j-1) (by omega) k (by omega)) ((2*j+1)/(j+1)) (-j/(j+1)) fun t => by rw [Prec]; /-> t : ℝ  ⊢ ((2 * ↑j + 1) * t * Pl j t - ↑j * Pl (j - 1) t) / (↑j + 1) * Pl k t = (2 * ↑j + 1) / (↑j + 1) * (t * Pl j t * Pl k t) + -↑j / (↑j + 1) * (Pl (j - 1) t * Pl k t) -/ ring
lemma contract {a b c i} (ha : a < 9) (hb : b < 9) (hc : c < 9) (hi : i < 2*a+1) {x : Space} (hx : ‖x‖ = 1) :
    ∑ k ∈ range 33, ∑ j ∈ range (2*b+1), gaunt a i b j k c * (Y b j x * Y c k x) = (∑ k ∈ range 33, ∑ j ∈ range (2*b+1), gaunt a 0 b j k c ^ 2) * Y a i x := by
  have f := FH2 a b c (by omega)
  --> f : FH a fun t => Pl b t * Pl c t
  obtain ⟨-, κ, h⟩ : FH a fun t => Zl c t * Zl b t := f.lin f ((2*b+1)/(4*π)*((2*c+1)/(4*π))) 0 fun t => by unfold Zl; /-> t : ℝ  ⊢ (2 * ↑c + 1) / (4 * π) * Pl c t * ((2 * ↑b + 1) / (4 * π) * Pl b t) = (2 * ↑b + 1) / (4 * π) * ((2 * ↑c + 1) / (4 * π)) * (Pl b t * Pl c t) + 0 * (Pl b t * Pl c t) -/ ring
  have e {i} (hi : i < 2*a+1) {x : Space} (hx : ‖x‖ = 1) : ∑ k ∈ range 33, ∑ j ∈ range (2*b+1), gaunt a i b j k c * (Y b j x * Y c k x) = κ * Y a i x := by
    rw [← h i hi x hx]
    --> ⊢ … = ∫ (y : Space), Y a i y * (fun t => Zl c t * Zl b t) (inner ℝ x y) ∂solidAngle
    simp (disch := intros; exact integrable_solidAngle (by fun_prop)) only [← gaunte ha hb (show c < 17 by omega), ← integral_mul_const, ← integral_finsetSum]
    --> ⊢ ∫ (a_1 : Space), ∑ i_1 ∈ range 33, ∑ i_2 ∈ range (2 * b + 1), Y a i a_1 * Y b i_2 a_1 * Y c i_1 a_1 * (Y b i_2 x * Y c i_1 x) ∂solidAngle = ∫ (y : Space), Y a i y * (Zl c (inner ℝ x y) * Zl b (inner ℝ x y)) ∂solidAngle
    refine solidAngle_congr fun y hy => ?_
    --> y : Space;  hy : ‖y‖ = 1
    --> ⊢ ∑ i_1 ∈ range 33, ∑ i_2 ∈ range (2 * b + 1), Y a i y * Y b i_2 y * Y c i_1 y * (Y b i_2 x * Y c i_1 x) = …
    rw [← addY (l := c) (n := 33) (by omega) (by omega) hx hy, ← addY (l := b) (by omega) le_rfl hx hy, sum_mul_sum]; simp only [mul_sum]; scs; /-> hx✝ : ‖x✝⁴‖ = 1;  x✝² : x✝³ ∈ range 33;  x✝ : x✝¹ ∈ range (2 * b + 1)  ⊢ Y a i y * Y b x✝¹ y * Y c x✝³ y * (Y b x✝¹ x * Y c x✝³ x) = Y a i y * (Y c x✝³ x * Y c x✝³ y * (Y b x✝¹ x * Y b x✝¹ y)) -/ ring
  rw [e hi hx]; congr 1
  --> ⊢ κ = ∑ k ∈ range 33, ∑ j ∈ range (2 * b + 1), gaunt a 0 b j k c ^ 2
  have := solidAngle_congr (f := fun x => κ * (Y a 0 x * Y a 0 x)) (g := fun x => ∑ k ∈ range 33, ∑ j ∈ range (2*b+1), gaunt a 0 b j k c * (Y a 0 x * Y b j x * Y c k x)) fun x hx => by
    --> hx✝ : ‖x✝‖ = 1
    --> ⊢ κ * (Y a 0 x * Y a 0 x) = ∑ k ∈ range 33, ∑ j ∈ range (2 * b + 1), gaunt a 0 b j k c * (Y a 0 x * Y b j x * Y c k x)
    rw [← mul_assoc, ← e (by omega) hx]; simp only [sum_mul]; scs; /-> hx✝ : ‖x✝⁴‖ = 1;  x✝² : x✝³ ∈ range 33;  x✝ : x✝¹ ∈ range (2 * b + 1)  ⊢ gaunt a 0 b x✝¹ x✝³ c * (Y b x✝¹ x * Y c x✝³ x) * Y a 0 x = gaunt a 0 b x✝¹ x✝³ c * (Y a 0 x * Y b x✝¹ x * Y c x✝³ x) -/ ring
  --> this : ∫ (ω : Space), κ * (Y a 0 ω * Y a 0 ω) ∂solidAngle = ∫ (ω : Space), ∑ k ∈ range 33, ∑ j ∈ range (2 * b + 1), gaunt a 0 b j k c * (Y a 0 ω * Y b j ω * Y c k ω) ∂solidAngle
  simp (disch := intros; exact integrable_solidAngle (by fun_prop)) only [integral_finsetSum, integral_const_mul, gaunte ha hb (show c < 17 by omega), Yo (Nat.succ_pos _)] at this
  --> this : (κ * if True ∧ True then 1 else 0) = ∑ x ∈ range 33, ∑ x_1 ∈ range (2 * b + 1), gaunt a 0 b x_1 x c * gaunt a 0 b x_1 x c
  simpa [sq] using this
open Classical in
def nr (x : Space) : Space := if x = 0 then unit 0 else ‖x‖⁻¹ • x
lemma nrn (x) : ‖nr x‖ = 1 := by unfold nr; split_ifs with h <;> simp [unit, norm_smul, h]
lemma nrs (x) : ‖x‖ • nr x = x := by unfold nr; split_ifs with h <;> simp [h]
@[fun_prop] lemma mnr : Measurable nr := Measurable.ite (measurableSet_singleton 0) (by fun_prop) (by fun_prop)
def Yn (l i : ℕ) (x : Space) := Y l i (nr x)
lemma Yb (l i) : ∃ C, ∀ x, |Yn l i x| ≤ C := by
  obtain ⟨C, h⟩ := (isCompact_sphere (0 : Space) 1).exists_bound_of_continuousOn (cY l i).continuousOn
  --> C : ℝ;  h : ∀ x ∈ Metric.sphere 0 1, ‖Y l i x‖ ≤ C
  exact ⟨C, fun x => h _ (by simp [nrn])⟩
@[fun_prop] lemma sY (l i) : Slow (Yn l i) := (Yb l i).elim fun C h => .of_bounded ((cY l i).measurable.comp mnr) C h
lemma sep (R : ℝ → ℝ) (A : Space → ℝ) {f : Space → ℝ} (h : Integrable f) (e : ∀ x, f x = R ‖x‖ * A (nr x)) : ∫ x, f x = (∫ r in Set.Ioi 0, r^2 * R r) * ∫ x, A x ∂solidAngle := by
  rw [integral_radius_solidAngle h, ← integral_mul_const]
  --> ⊢ ∫ (r : ℝ) in Set.Ioi 0, r ^ 2 * ∫ (ω : Space), f (r • ω) ∂solidAngle = ∫ (a : ℝ) in Set.Ioi 0, a ^ 2 * R a * ∫ (x : Space), A x ∂solidAngle
  refine setIntegral_congr_fun measurableSet_Ioi fun r (hr : 0 < r) => ?_
  --> r : ℝ;  hr : 0 < r
  --> ⊢ r ^ 2 * ∫ (ω : Space), f (r • ω) ∂solidAngle = r ^ 2 * R r * ∫ (x : Space), A x ∂solidAngle
  rw [mul_assoc, ← integral_const_mul (R r)]; congr 1
  --> ⊢ ∫ (ω : Space), f (r • ω) ∂solidAngle = ∫ (a : Space), R r * A a ∂solidAngle
  refine solidAngle_congr fun x hx => ?_
  --> x : Space;  hx : ‖x‖ = 1  ⊢ f (r • x) = R r * A x
  have : x ≠ 0 := by rintro rfl; /-> hx : ‖0‖ = 1  ⊢ False -/ simp at hx
  simp [e, nr, norm_smul, hx, abs_of_pos hr, hr.ne', this]
end Z
end
end

-- Module Fk
section
noncomputable section
namespace Z
open QM Finset QM.Fock
def S4 {ι} (P : Finset ι) (T : ι → ι → ι → ι → ℝ) := ∑ p ∈ P, ∑ q ∈ P, ∑ r ∈ P, ∑ s ∈ P, T p q r s
section
variable {ι : Type} (P : Finset ι) (T U : ι → ι → ι → ι → ℝ)
lemma S4a : S4 P (fun p q r s => T p q r s + U p q r s) = S4 P T + S4 P U := by simp only [S4, sum_add_distrib]
lemma S4s : S4 P (fun p q r s => T p q r s - U p q r s) = S4 P T - S4 P U := by simp only [S4, sum_sub_distrib]
lemma S4m (c : ℝ) : S4 P (fun p q r s => c * T p q r s) = c * S4 P T := by simp only [S4, mul_sum]
lemma S12 : S4 P T = S4 P fun p q r s => T q p r s := sum_comm
lemma S23 : S4 P T = S4 P fun p q r s => T p r q s := by unfold S4; sc _ _; exact sum_comm
lemma S34 : S4 P T = S4 P fun p q r s => T p q s r := by unfold S4; sc _ _; sc _ _; exact sum_comm
lemma S4sum {κ} (t : Finset κ) (T : κ → ι → ι → ι → ι → ℝ) : S4 P (fun p q r s => ∑ k ∈ t, T k p q r s) = ∑ k ∈ t, S4 P (T k) := by
  simp only [S4, sum_comm (t := t) (s := P)]
lemma S4g (z : ι → ι → ℝ) (w : ι → ι → Fock) : S4 P (fun p q r s => z p q * z r s * inner ℝ (w p q) (w r s)) = inner ℝ (∑ p ∈ P, ∑ q ∈ P, z p q • w p q) (∑ p ∈ P, ∑ q ∈ P, z p q • w p q) := by
  simp only [sum_inner]; simp only [inner_sum, real_inner_smul_left, real_inner_smul_right, S4]; scs; /-> x✝⁷ : ι;  x✝⁶ : x✝⁷ ∈ P;  x✝⁵ : ι;  x✝⁴ : x✝⁵ ∈ P;  x✝³ : ι;  x✝² : x✝³ ∈ P;  x✝¹ : ι;  x✝ : x✝¹ ∈ P  ⊢ z x✝⁷ x✝⁵ * z x✝³ x✝¹ * inner ℝ (w x✝⁷ x✝⁵) (w x✝³ x✝¹) = z x✝³ x✝¹ * (z x✝⁷ x✝⁵ * inner ℝ (w x✝⁷ x✝⁵) (w x✝³ x✝¹)) -/ ring
def Pos := ∀ w : ι → ι → Fock, 0 ≤ S4 P fun p q r s => T p q r s * inner ℝ (w p q) (w r s)
variable {P T}
lemma Pos.spin (h : Pos P T) (w : ℕ → ℕ → ι → ι → Fock) : 0 ≤ S4 P fun p q r s => T p q r s * ∑ σ ∈ range 2, ∑ τ ∈ range 2, inner ℝ (w σ τ p q) (w σ τ r s) := by
  simp only [mul_sum, S4sum]; /-> ⊢ 0 ≤ ∑ x ∈ range 2, ∑ k ∈ range 2, S4 P fun p q r s => T p q r s * inner ℝ (w x k p q) (w x k r s) -/ exact sum_nonneg fun _ _ => sum_nonneg fun _ _ => h _
end
variable (Ψ : Fock) (p q r s : Space → ℝ)
def ovl := ∫ y, p y * q y
lemma ovc : ovl p q = ovl q p := by simp only [ovl, mul_comm]
def ga := ∑ σ ∈ range 2, inner ℝ (destroy σ p Ψ) (destroy σ q Ψ)
def Ga := ∑ σ ∈ range 2, ∑ τ ∈ range 2, inner ℝ (destroy τ q (destroy σ p Ψ)) (destroy τ s (destroy σ r Ψ))
def Ev := ∑ σ ∈ range 2, create σ q (destroy σ p Ψ)
lemma Ev1 : inner ℝ (Ev Ψ p q) Ψ = ga Ψ p q := by simp only [Ev, sum_inner, inner_create, ga]
variable {p q r s}
lemma icc (hq : Rapid q) (hs : Rapid s) (σ τ u w) : inner ℝ (create σ q u) (create τ s w) = (if σ = τ then ovl q s else 0) * inner ℝ u w - inner ℝ (destroy τ s u) (destroy σ q w) := by
  rw [inner_create, destroy_create _ _ _ hq hs, inner_sub_right, real_inner_smul_right, ← real_inner_comm u (create _ _ _), inner_create, real_inner_comm (destroy τ s u)]; /-> ⊢ (if σ = τ then ∫ (y : Space), q y * s y else 0) * inner ℝ u w - … = (if σ = τ then ovl q s else 0) * inner ℝ u w - inner ℝ ((destroy τ s) u) ((destroy σ q) w) -/ rfl
lemma Gc (hq : Rapid q) (hs : Rapid s) : inner ℝ (Ev Ψ p q) (Ev Ψ r s) = ovl q s * ga Ψ p r + Ga Ψ p s q r := by
  simp only [Ev, sum_inner, inner_sum, icc hq hs, destroy_destroy (f := q) (g := r), Ga, ga]
  --> ⊢ ∑ x ∈ range 2, ∑ x_1 ∈ range 2, ((if x_1 = x then ovl q s else 0) * inner ℝ ((destroy x_1 p) Ψ) ((destroy x r) Ψ) - inner ℝ ((destroy x s) ((destroy x_1 p) Ψ)) (-(destroy x r) ((destroy x_1 q) Ψ))) = ovl q s * ∑ σ ∈ range 2, inner ℝ ((destroy σ p) Ψ) ((destroy σ r) Ψ) + ∑ σ ∈ range 2, ∑ τ ∈ range 2, inner ℝ ((destroy τ s) ((destroy σ p) Ψ)) ((destroy τ r) ((destroy σ q) Ψ))
  simp [sum_range_succ]; ring
lemma Tc (hq : Rapid q) (hs : Rapid s) : ∑ σ ∈ range 2, ∑ τ ∈ range 2, inner ℝ (create τ q (destroy σ p Ψ) - (if σ = τ then 1/2 else 0 : ℝ) • Ev Ψ p q) (create τ s (destroy σ r Ψ) - (if σ = τ then 1/2 else 0 : ℝ) • Ev Ψ r s) = 3/2 * ovl q s * ga Ψ p r - Ga Ψ p s r q - Ga Ψ p s q r / 2 := by
  simp only [inner_sub_left, inner_sub_right, real_inner_smul_left, real_inner_smul_right, Ev, sum_inner, inner_sum, icc hq hs, destroy_destroy (f := q) (g := r), Ga, ga]
  simp [sum_range_succ]; ring
lemma Qc (hΨ : inner ℝ Ψ Ψ = 1) (hp : Rapid p) (hq : Rapid q) (hr : Rapid r) (hs : Rapid s) : ∑ σ ∈ range 2, ∑ τ ∈ range 2, inner ℝ (create σ p (create τ q Ψ)) (create σ r (create τ s Ψ)) =
    Ga Ψ p q r s + 4*ovl p r*ovl q s - 2*ovl p s*ovl q r - 2*ovl p r*ga Ψ q s - 2*ovl q s*ga Ψ p r + ovl p s*ga Ψ q r + ovl q r*ga Ψ p s := by
  have e (σ f u w) : inner ℝ w (create σ f u) = inner ℝ u (destroy σ f w) := by rw [real_inner_comm, inner_create]
  simp only [icc hp hr, destroy_create _ _ _ hr hq, destroy_create _ _ _ hp hs, inner_sub_left, inner_sub_right, real_inner_smul_left, real_inner_smul_right, icc hq hs, ← ovl.eq_1]
  simp only [e, inner_create, hΨ, Ga, ga, sum_range_succ, sum_range_zero, ovc r q]
  simp [real_inner_comm]; ring
lemma dn (hp : Rapid p) (h : ovl p p ≤ 2) (σ u) : inner ℝ (destroy σ p u) (destroy σ p u) ≤ 2 * inner ℝ u u := by
  have := icc hp hp σ σ u u
  --> this : inner ℝ ((create σ p) u) ((create σ p) u) = (if σ = σ then ovl p p else 0) * inner ℝ u u - inner ℝ ((destroy σ p) u) ((destroy σ p) u)
  rw [if_pos rfl] at this
  --> this : … = ovl p p * inner ℝ u u - …
  nlinarith [real_inner_self_nonneg (x := create σ p u), real_inner_self_nonneg (x := u)]
lemma ib {u w : Fock} {c : ℝ} (h : inner ℝ u u ≤ c) (k : inner ℝ w w ≤ c) : |inner ℝ u w| ≤ c := by
  rw [abs_le]; /-> ⊢ -c ≤ inner ℝ u w ∧ inner ℝ u w ≤ c -/ constructor <;> linarith [real_inner_self_nonneg (x := u+w), real_inner_self_nonneg (x := u-w), real_inner_add_add_self u w, real_inner_sub_sub_self u w]
lemma asum {ι} {t : Finset ι} {f g : ι → ℝ} (h : ∀ i ∈ t, |f i| ≤ g i) : |∑ i ∈ t, f i| ≤ ∑ i ∈ t, g i := (abs_sum_le_sum_abs _ _).trans (sum_le_sum h)
lemma amul {a b c d : ℝ} (h : |a| ≤ c) (k : |b| ≤ d) : |a*b| ≤ c*d := by rw [abs_mul]; exact mul_le_mul h k (abs_nonneg _) ((abs_nonneg _).trans h)
lemma gab (hΨ : inner ℝ Ψ Ψ = 1) (hp : Rapid p ∧ ovl p p ≤ 2) (hq : Rapid q ∧ ovl q q ≤ 2) : |ga Ψ p q| ≤ 4 :=
  (asum fun σ _ => ib (dn hp.1 hp.2 σ Ψ) (dn hq.1 hq.2 σ Ψ)).trans (by rw [hΨ]; /-> ⊢ ∑ i ∈ range 2, 2 * 1 ≤ 4 -/ norm_num)
lemma Gab (hΨ : inner ℝ Ψ Ψ = 1) (hp : Rapid p ∧ ovl p p ≤ 2) (hq : Rapid q ∧ ovl q q ≤ 2) (hr : Rapid r ∧ ovl r r ≤ 2) (hs : Rapid s ∧ ovl s s ≤ 2) : |Ga Ψ p q r s| ≤ 16 :=
  (asum fun σ _ => asum fun τ _ => ib (c := 4) ((dn hq.1 hq.2 τ _).trans (by linarith [dn hp.1 hp.2 σ Ψ])) ((dn hs.1 hs.2 τ _).trans (by linarith [dn hr.1 hr.2 σ Ψ]))).trans (by norm_num)
lemma ga_sum {ι} (t : Finset ι) (c : ι → ℝ) {F : ι → Space → ℝ} (h : ∀ a, Rapid (F a)) : ga Ψ p (fun y => ∑ a ∈ t, c a * F a y) = ∑ a ∈ t, c a * ga Ψ p (F a) := by
  simp only [ga, destroy_sum _ _ (fun a _ => h a), inner_sum, real_inner_smul_right, mul_sum]; /-> ⊢ ∑ x ∈ range 2, ∑ x_1 ∈ t, c x_1 * inner ℝ ((destroy x p) Ψ) ((destroy x (F x_1)) Ψ) = ∑ a ∈ t, ∑ i ∈ range 2, c a * inner ℝ ((destroy i p) Ψ) ((destroy i (F a)) Ψ) -/ exact sum_comm
lemma gac (p q) : ga Ψ p q = ga Ψ q p := by simp only [ga, real_inner_comm]
lemma ga_e {ψ : Config 12 → ℝ} (hP : Pauli 6 ψ) (hψ : Rapid ψ) (hp : Rapid p) (hq : Rapid q) : ga (embed 6 ψ) p q = ∑ i, rdm₁ ψ i p q := by
  rw [sum_by_spin 6]; /-> ⊢ ga (embed 6 ψ) p q = ∑ s ∈ range 2, ∑ i with spin 6 i = s, rdm₁ ψ i p q -/ simp only [ga, inner_destroy₁ _ hP hψ hp hq, spinRdm₁]
lemma Ga_e {ψ : Config 12 → ℝ} (hP : Pauli 6 ψ) (hψ : Rapid ψ) (hp : Rapid p) (hq : Rapid q) (hr : Rapid r) (hs : Rapid s) : Ga (embed 6 ψ) p q r s = ∑ i, ∑ j ∈ univ.erase i, rdm₂ ψ i j (fun y => p (y 0) * q (y 1)) (fun y => r (y 0) * s (y 1)) := by
  rw [sum_by_spin 6]; simp only [Ga, inner_destroy₂ _ _ hP hψ hp hq hr hs, spinRdm₂]; sc σ _; rw [sum_comm]; sc i _
  --> σ : ℕ;  x✝¹ : σ ∈ range 2;  i : Fin 12;  x✝ : i ∈ {i | spin 6 i = σ}
  --> ⊢ (∑ x ∈ range 2, ∑ j with spin 6 j = x ∧ j ≠ i, …) = ∑ j ∈ univ.erase i, rdm₂ ψ i j (fun y => p (y 0) * q (y 1)) fun y => r (y 0) * s (y 1)
  rw [← filter_ne', sum_filter, sum_by_spin 6]; /-> ⊢ … = ∑ s_1 ∈ range 2, ∑ i_1 with spin 6 i_1 = s_1, if i_1 ≠ i then rdm₂ ψ i i_1 (fun y => p (y 0) * q (y 1)) fun y => r (y 0) * s (y 1) else 0 -/ simp only [sum_filter, ite_and]
lemma Vc {ι : Type} (P : Finset ι) {φ : ι → Space → ℝ} (hφ : ∀ p, Rapid (φ p)) {z : ι → ι → ℝ} (hz : ∀ p ∈ P, ∀ q ∈ P, z q p = -z p q)
    {ψ : Config 12 → ℝ} (hP : Pauli 6 ψ) (hψ : Rapid ψ) {v : Space → ℝ} (c : ℝ) (hv : Rapid v) :
    0 ≤ (∫ x, (∑ i, (c + v (x i)))^2 * ψ x^2) + 2 * (∑ p ∈ P, ∑ q ∈ P, z p q * ga (embed 6 ψ) (φ p) (fun y => v y * φ q y)) + S4 P fun p q r s => z p q * z r s * inner ℝ (Ev (embed 6 ψ) (φ p) (φ q)) (Ev (embed 6 ψ) (φ r) (φ s)) := by
  obtain ⟨C, hC⟩ := hv.decay 0
  --> C : ℝ;  hC : ∀ (x : Space), (1 + ‖x‖) ^ 0 * |v x| ≤ C
  simp only [pow_zero, one_mul] at hC
  --> hC : ∀ (x : Space), |v x| ≤ C
  have hm := hv.measurable
  --> hm : Measurable v
  have hs := hv.slow
  --> hs : Slow v
  have hD (y) : |c+v y| ≤ |c|+C := (abs_add_le _ _).trans (by linarith [hC y])
  have hn : Measurable fun y => c+v y := by fun_prop
  let V := ∑ σ ∈ range 2, number σ (fun y => c+v y) (embed 6 ψ)
  have e1 : inner ℝ V V = ∫ x, (∑ i, (c + v (x i)))^2 * ψ x^2 := by
    have rp (σ) : Rapid fun x : Config 12 => (∑ i with spin 6 i = σ, (c+v (x i))) * ψ x := by fun_prop
    have pp (σ) : Pauli 6 fun x : Config 12 => (∑ i with spin 6 i = σ, (c+v (x i))) * ψ x := fun i j h k x => by
      --> σ : ℕ;  i j : Fin 12;  h : i ≠ j;  k : ↑i < 6 ↔ ↑j < 6;  x : Fin 12 → Space
      --> ⊢ (fun x => (∑ i with spin 6 i = σ, (c + v (x i))) * ψ x) (x ∘ ⇑(Equiv.swap i j)) = -(fun x => (∑ i with spin 6 i = σ, (c + v (x i))) * ψ x) x
      simp only [hP i j h k, mul_neg, sum_filter]; congr 2
      --> ⊢ (∑ a, if spin 6 a = σ then c + v ((x ∘ ⇑(Equiv.swap i j)) a) else 0) = ∑ a, if spin 6 a = σ then c + v (x a) else 0
      refine Fintype.sum_equiv (Equiv.swap i j) _ _ fun a => if_congr ?_ rfl rfl
      --> a : Fin 12  ⊢ spin 6 a = σ ↔ spin 6 ((Equiv.swap i j) a) = σ
      unfold spin; /-> ⊢ (if ↑a < 6 then 0 else 1) = σ ↔ (if ↑((Equiv.swap i j) a) < 6 then 0 else 1) = σ -/ grind
    simp only [V, number_embed _ hψ hn hD, sum_inner, inner_sum, inner_embed (pp _) (rp _) (rp _)]
    --> ⊢ ∑ x ∈ range 2, ∑ x_1 ∈ range 2, ∫ (x_2 : Config 12), (∑ i with spin 6 i = x_1, (c + v (x_2 i))) * ψ x_2 * ((∑ i with spin 6 i = x, (c + v (x_2 i))) * ψ x_2) = …
    simp (disch := intros; fun_prop) only [← integral_finsetSum]
    --> ⊢ ∫ (a : Config 12), ∑ i ∈ range 2, ∑ i_1 ∈ range 2, (∑ i with spin 6 i = i_1, (c + v (a i))) * ψ a * ((∑ i with spin 6 i = i, (c + v (a i))) * ψ a) = …
    congr 1; ext x; rw [sum_by_spin 6]; simp only [← sum_mul, ← mul_sum]; /-> x : Config 12  ⊢ (∑ i ∈ range 2, ∑ i with spin 6 i = i, (c + v (x i))) * ψ x * ((∑ i ∈ range 2, ∑ i with spin 6 i = i, (c + v (x i))) * ψ x) = (∑ i ∈ range 2, ∑ i with spin 6 i = i, (c + v (x i))) ^ 2 * ψ x ^ 2 -/ ring
  set Ψ := embed 6 ψ
  --> ⊢ 0 ≤ (… + 2 * ∑ p ∈ P, ∑ q ∈ P, z p q * ga Ψ (φ p) fun y => v y * φ q y) + S4 P fun p q r s => z p q * z r s * inner ℝ (Ev Ψ (φ p) (φ q)) (Ev Ψ (φ r) (φ s))
  let A (p q) := (∑ σ ∈ range 2, ∑ τ ∈ range 2, inner ℝ (destroy σ (φ p) Ψ) (number τ (fun y => c+v y) (destroy σ (φ q) Ψ))) + c * ga Ψ (φ p) (φ q)
  have As (p q) : A p q = A q p := by
    simp only [A]; rw [gac]; congr 1; scs; /-> x✝³ : ℕ;  x✝² : x✝³ ∈ range 2;  x✝¹ : ℕ;  x✝ : x✝¹ ∈ range 2  ⊢ inner ℝ ((destroy x✝³ (φ p)) Ψ) ((number x✝¹ fun y => c + v y) ((destroy x✝³ (φ q)) Ψ)) = inner ℝ ((destroy x✝³ (φ q)) Ψ) ((number x✝¹ fun y => c + v y) ((destroy x✝³ (φ p)) Ψ)) -/ rw [← inner_number _ _ _ hn hD, real_inner_comm]
  have e2 (p q) : inner ℝ (Ev Ψ (φ p) (φ q)) V = A p q + ga Ψ (φ p) (fun y => v y * φ q y) := by
    have := ga_sum Ψ (p := φ p) univ ![c,1] (F := ![φ q, fun y => v y * φ q y]) (by simp [hφ, (hφ q).slow_mul hs])
    --> this : (ga Ψ (φ p) fun y => ∑ a, ![c, 1] a * ![φ q, fun y => v y * φ q y] a y) = ∑ a, ![c, 1] a * ga Ψ (φ p) (![φ q, fun y => v y * φ q y] a)
    simp only [Fin.sum_univ_two, Matrix.cons_val_zero, Matrix.cons_val_one, one_mul, ← add_mul] at this
    --> this : (ga Ψ (φ p) fun y => (c + v y) * φ q y) = c * ga Ψ (φ p) (φ q) + ga Ψ (φ p) fun y => v y * φ q y
    simp only [A, add_assoc, ← this]
    --> ⊢ inner ℝ (Ev Ψ (φ p) (φ q)) V = ∑ σ ∈ range 2, ∑ τ ∈ range 2, inner ℝ ((destroy σ (φ p)) Ψ) ((number τ fun y => c + v y) ((destroy σ (φ q)) Ψ)) + ga Ψ (φ p) fun y => (c + v y) * φ q y
    simp only [V, Ev, sum_inner, inner_sum, inner_create, number_destroy _ _ _ (hφ q) hn hD, inner_sub_right, ga]
    simp [sum_range_succ]; ring
  have e3 : ∑ p ∈ P, ∑ q ∈ P, z p q * A p q = -∑ p ∈ P, ∑ q ∈ P, z p q * A p q := by
    conv_lhs => rw [sum_comm]
    --> ⊢ ∑ y ∈ P, ∑ x ∈ P, z x y * A x y = -∑ p ∈ P, ∑ q ∈ P, z p q * A p q
    simp only [← sum_neg_distrib]; sc p hp; sc q hq; rw [hz p hp q hq, As]; /-> p : ι;  hp : p ∈ P;  q : ι;  hq : q ∈ P  ⊢ -z p q * A p q = -(z p q * A p q) -/ ring
  rw [S4g P z fun p q => Ev Ψ (φ p) (φ q), ← e1]
  --> ⊢ 0 ≤ (inner ℝ V V + …) + inner ℝ (∑ p ∈ P, ∑ q ∈ P, z p q • Ev Ψ (φ p) (φ q)) (∑ p ∈ P, ∑ q ∈ P, z p q • Ev Ψ (φ p) (φ q))
  have h := real_inner_self_nonneg (x := (∑ p ∈ P, ∑ q ∈ P, z p q • Ev Ψ (φ p) (φ q)) + V)
  --> h : 0 ≤ inner ℝ (∑ p ∈ P, ∑ q ∈ P, z p q • Ev Ψ (φ p) (φ q) + V) (∑ p ∈ P, ∑ q ∈ P, z p q • Ev Ψ (φ p) (φ q) + V)
  rw [real_inner_add_add_self] at h
  --> h : 0 ≤ inner ℝ (∑ p ∈ P, ∑ q ∈ P, z p q • Ev Ψ (φ p) (φ q)) (∑ p ∈ P, ∑ q ∈ P, z p q • Ev Ψ (φ p) (φ q)) + 2 * inner ℝ (∑ p ∈ P, ∑ q ∈ P, z p q • Ev Ψ (φ p) (φ q)) V + inner ℝ V V
  have e4 : inner ℝ (∑ p ∈ P, ∑ q ∈ P, z p q • Ev Ψ (φ p) (φ q)) V = ∑ p ∈ P, ∑ q ∈ P, z p q * A p q + ∑ p ∈ P, ∑ q ∈ P, z p q * ga Ψ (φ p) (fun y => v y * φ q y) := by
    simp only [sum_inner, real_inner_smul_left, e2, mul_add, sum_add_distrib]
  linarith
lemma inn {E : Type} [MeasureSpace E] {R W f u : E → ℝ} (h : ∀ᵐ x, 0 < W x ∧ 1 ≤ R x * W x) (i1 : Integrable fun x => R x * u x^2) (i2 : Integrable fun x => W x * f x^2) (i3 : Integrable fun x => f x * u x) :
    2 * (∫ x, f x * u x) ≤ (∫ x, R x * u x^2) + ∫ x, W x * f x^2 := by
  rw [← integral_add i1 i2, ← integral_const_mul]
  --> ⊢ ∫ (a : E), 2 * (f a * u a) ≤ ∫ (a : E), R a * u a ^ 2 + W a * f a ^ 2
  refine integral_mono_ae (i3.const_mul 2) (i1.add i2) (h.mono fun x h => le_of_mul_le_mul_left ?_ h.1)
  --> x : E;  h : 0 < W x ∧ 1 ≤ R x * W x
  --> ⊢ W x * (fun a => 2 * (f a * u a)) x ≤ W x * (fun a => R a * u a ^ 2 + W a * f a ^ 2) x
  nlinarith [sq_nonneg (u x - W x*f x), mul_le_mul_of_nonneg_right h.2 (sq_nonneg (u x))]
lemma isq {E ι : Type} [MeasureSpace E] (t : Finset ι) (c : ι → ℝ) (W : E → ℝ) (F : ι → E → ℝ) (h : ∀ i j, Integrable fun x => W x * (F i x * F j x)) :
    ∫ x, W x * (∑ i ∈ t, c i * F i x)^2 = ∑ i ∈ t, ∑ j ∈ t, c i * (∫ x, W x * (F i x * F j x)) * c j := by
  simp only [← integral_const_mul, ← integral_mul_const]
  --> ⊢ … = ∑ x ∈ t, ∑ x_1 ∈ t, ∫ (a : E), c x * (W a * (F x a * F x_1 a)) * c x_1
  simp (disch := intros; fun_prop) only [← integral_finsetSum]
  --> ⊢ … = ∫ (a : E), ∑ i ∈ t, ∑ i_1 ∈ t, c i * (W a * (F i a * F i_1 a)) * c i_1
  congr 1; ext x; simp only [sq, sum_mul_sum]; simp only [mul_sum]; scs; /-> x : E;  x✝³ : ι;  x✝² : x✝³ ∈ t;  x✝¹ : ι;  x✝ : x✝¹ ∈ t  ⊢ W x * (c x✝³ * F x✝³ x * (c x✝¹ * F x✝¹ x)) = c x✝³ * (W x * (F x✝³ x * F x✝¹ x)) * c x✝¹ -/ ring
lemma ilin {E ι : Type} [MeasureSpace E] (t : Finset ι) (c : ι → ℝ) (u : E → ℝ) (F : ι → E → ℝ) (h : ∀ i, Integrable fun x => F i x * u x) :
    ∫ x, (∑ i ∈ t, c i * F i x) * u x = ∑ i ∈ t, c i * ∫ x, F i x * u x := by
  simp only [sum_mul, mul_assoc]; rw [integral_finsetSum _ fun i _ => (h i).const_mul _]; /-> ⊢ ∑ i ∈ t, ∫ (a : E), c i * (F i a * u a) = ∑ i ∈ t, c i * ∫ (x : E), F i x * u x -/ simp only [integral_const_mul]
end Z
end
end

-- Module Rad
def Rad.Facts : Prop :=
  (((0 : ℝ) < (Numerics.«a0»)) ∧ (((0 : ℝ) ≤ Numerics.«tau») ∧ (((Numerics.«msh» (0 : ℕ) (0 : ℕ)) = (0 : ℝ)) ∧ (((Numerics.«msh» (1 : ℕ) (0 : ℕ)) = (-(1 : ℝ))) ∧ (((Numerics.«msh» (1 : ℕ) (Numerics.«nc» (1 : ℕ))) = (1 : ℝ)) ∧ (((0 : ℕ) < (Numerics.«nc» (0 : ℕ))) ∧ (((0 : ℕ) … (the rest restates the numerics in Lean)
section
noncomputable section
set_option maxHeartbeats 400000
namespace Z
open QM Finset Numerics Real
def PG (n : ℕ) (c : ℕ → ℝ) (a r : ℝ) := (∑ i ∈ range n, c i * r^i) * exp (-a*r^2)
def fr (t J n : ℕ) (r : ℝ) := f0 t J n + PG 40 (fc t J n) (ka t) r
lemma fv0 (t J n x) : fv 0 t J n x = PG 40 (fc t J n) (ka t) x := by
  unfold fv PG; congr 1; sc i hi; /-> i : ℕ;  hi : i ∈ range 40  ⊢ fD 0 t J n i * x ^ i = fc t J n i * x ^ i -/ rw [fD, if_pos (mem_range.1 hi), if_pos rfl]
lemma fvd (d t J n x) : HasDerivAt (fv d t J n) (fv (d+1) t J n x) x := by
  have h := (HasDerivAt.fun_sum (u := range (40+d)) fun i _ => (hasDerivAt_pow i x).const_mul (fD d t J n i)).fun_mul (((hasDerivAt_pow 2 x).const_mul (-ka t)).exp)
  --> h : HasDerivAt (fun i => (∑ i_1 ∈ range (40 + d), fD d t J n i_1 * i ^ i_1) * rexp (-ka t * i ^ 2)) ((∑ i ∈ range (40 + d), fD d t J n i * (↑i * x ^ (i - 1))) * rexp (-ka t * x ^ 2) + (∑ i ∈ range (40 + d), fD d t J n i * x ^ i) * (rexp (-ka t * x ^ 2) * (-ka t * (↑2 * x ^ (2 - 1))))) x
  refine h.congr_deriv ?_
  --> ⊢ (∑ i ∈ range (40 + d), fD d t J n i * (↑i * x ^ (i - 1))) * rexp (-ka t * x ^ 2) + (∑ i ∈ range (40 + d), fD d t J n i * x ^ i) * (rexp (-ka t * x ^ 2) * (-ka t * (↑2 * x ^ (2 - 1)))) = fv (d + 1) t J n x
  have z (i) (h : 40+d ≤ i) : fD d t J n i = 0 := by rw [fD, if_neg (by omega)]
  have e1 : ∑ i ∈ range (40+d+1), fD (d+1) t J n i * x^i = ∑ i ∈ range (40+d+1), fD d t J n (i+1) * ((i+1)*x^i) - 2*ka t*∑ i ∈ range (40+d+1), (if i = 0 then 0 else fD d t J n (i-1))*x^i := by
    rw [mul_sum, ← sum_sub_distrib]; sc i hi; rw [fD, if_pos (show i < 40+(d+1) from mem_range.1 hi), if_neg (by omega), Nat.add_sub_cancel]; /-> i : ℕ;  hi : i ∈ range (40 + d + 1)  ⊢ ((↑i + 1) * fD d t J n (i + 1) - 2 * ka t * if i = 0 then 0 else fD d t J n (i - 1)) * x ^ i = … - 2 * ka t * (… * x ^ i) -/ ring
  rw [fv, ← add_assoc, e1]; clear e1 h
  --> ⊢ … = (∑ i ∈ range (40 + d + 1), fD d t J n (i + 1) * ((↑i + 1) * x ^ i) - 2 * ka t * ∑ i ∈ range (40 + d + 1), (if i = 0 then 0 else fD d t J n (i - 1)) * x ^ i) * rexp (-ka t * x ^ 2)
  generalize 40+d = N at *
  --> N : ℕ;  z : ∀ (i : ℕ), N ≤ i → fD d t J n i = 0
  --> ⊢ (∑ i ∈ range N, fD d t J n i * (↑i * x ^ (i - 1))) * rexp (-ka t * x ^ 2) + (∑ i ∈ range N, fD d t J n i * x ^ i) * … = (∑ i ∈ range (N + 1), … - 2 * ka t * ∑ i ∈ range (N + 1), …) * rexp (-ka t * x ^ 2)
  have e2 := sum_range_succ' (fun i => fD d t J n i * (i*x^(i-1))) (N+1)
  --> e2 : ∑ k ∈ range (N + 1 + 1), fD d t J n k * (↑k * x ^ (k - 1)) = ∑ k ∈ range (N + 1), fD d t J n (k + 1) * (↑(k + 1) * x ^ (k + 1 - 1)) + fD d t J n 0 * (↑0 * x ^ (0 - 1))
  rw [sum_range_succ, sum_range_succ, z N le_rfl, z (N+1) (by omega)] at e2
  --> e2 : ∑ x_1 ∈ range N, fD d t J n x_1 * (↑x_1 * x ^ (x_1 - 1)) + 0 * (↑N * x ^ (N - 1)) + 0 * (↑(N + 1) * x ^ (N + 1 - 1)) = …
  simp at e2
  --> e2 : … = ∑ x_1 ∈ range (N + 1), fD d t J n (x_1 + 1) * ((↑x_1 + 1) * x ^ x_1)
  rw [← e2, sum_range_succ']; simp [pow_succ, ← mul_assoc, ← sum_mul]; /-> ⊢ (∑ x_1 ∈ range N, fD d t J n x_1 * ↑x_1 * x ^ (x_1 - 1)) * rexp (-(ka t * x * x)) + -(… * rexp (-(ka t * x * x)) * ka t * 2 * x) = (∑ x_1 ∈ range N, fD d t J n x_1 * ↑x_1 * x ^ (x_1 - 1) - (2 * ka t * ∑ i ∈ range N, fD d t J n i * x ^ i) * x) * rexp (-(ka t * x * x)) -/ ring
lemma mvt {f g : ℝ → ℝ} {c h B : ℝ} (d : ∀ x, HasDerivAt f (g x) x) (b : ∀ x, |x-c| ≤ h → |g x| ≤ B) (x) (hx : |x-c| ≤ h) : |f x - f c| ≤ B*h := by
  have := (convex_closedBall c h).norm_image_sub_le_of_norm_hasDerivWithin_le (f := f) (fun x _ => (d x).hasDerivWithinAt) (fun x h => b x h) (Metric.mem_closedBall_self ((abs_nonneg _).trans hx)) (y := x) hx
  --> this : ‖f x - f c‖ ≤ B * ‖x - c‖
  exact this.trans (mul_le_mul_of_nonneg_left hx ((abs_nonneg _).trans (b x hx)))
lemma fbe {t} (ha : 0 ≤ ka t) (k d J n c h x) (hx : |x-c| ≤ h) : |fv d t J n x| ≤ fb k d t J n c h := by
  induction k generalizing d x with
  | zero =>
    --> ⊢ |fv d t J n x| ≤ fb 0 d t J n c h
    rw [fb, if_pos rfl]
    --> ⊢ |fv d t J n x| ≤ fab d t J n (|c| + h) (max 0 (|c| - h))
    refine amul (asum fun i _ => amul le_rfl ?_) ?_
    --> i : ℕ;  x✝ : i ∈ range (40 + d)  ⊢ |x ^ i| ≤ (|c| + h) ^ i
    · rw [abs_pow]; gcongr; /-> ⊢ |x| ≤ |c| + h -/ linarith [abs_sub_abs_le_abs_sub x c]
    --> ⊢ |rexp (-ka t * x ^ 2)| ≤ rexp (-ka t * max 0 (|c| - h) ^ 2)
    · rw [abs_exp, exp_le_exp, ← sq_abs x, neg_mul, neg_mul]; gcongr
      --> ⊢ max 0 (|c| - h) ≤ |x|
      exact max_le (abs_nonneg _) (by linarith [abs_sub_abs_le_abs_sub c x, abs_sub_comm x c])
  | succ k ih =>
    --> ih : ∀ (d : ℕ) (x : ℝ), |x - c| ≤ h → |fv d t J n x| ≤ fb k d t J n c h
    --> ⊢ |fv d t J n x| ≤ fb (k + 1) d t J n c h
    rw [fb, if_neg (by omega), Nat.add_sub_cancel]
    --> ⊢ |fv d t J n x| ≤ |fv d t J n c| + fb k (d + 1) t J n c h * h
    linarith [mvt (fvd d t J n) (ih (d+1)) x hx, abs_sub_abs_le_abs_sub (fv d t J n x) (fv d t J n c)]
lemma tay {f g k l : ℝ → ℝ} {c h B θ : ℝ} (d1 : ∀ x, HasDerivAt f (g x) x) (d2 : ∀ x, HasDerivAt g (k x) x) (d3 : ∀ x, HasDerivAt k (l x) x) (b : ∀ x, |x-c| ≤ h → |l x| ≤ B) (h0 : 0 ≤ h) (ht : |θ| ≤ 1) :
    |f (c+h*θ) - (f c + k c*h^2/4 + g c*h*θ)| ≤ |k c| * (h^2/4) + B*h*h*h := by
  have i (x : ℝ) := (hasDerivAt_id' x).sub_const c
  --> i : ∀ (x : ℝ), HasDerivAt (fun x => x - c) 1 x
  have a := mvt (f := fun x => g x - k c*(x-c)) (fun x => ((d2 x).fun_sub ((i x).const_mul _)).congr_deriv (by ring)) (mvt d3 b)
  --> a : ∀ (x : ℝ), |x - c| ≤ h → |g x - k c * (x - c) - (g c - k c * (c - c))| ≤ B * h * h
  have a := mvt (f := fun x => f x - g c*(x-c) - k c/2*(x-c)^2) (fun x => (((d1 x).fun_sub ((i x).const_mul _)).fun_sub (((i x).fun_pow 2).const_mul _)).congr_deriv (by simp; ring)) a (c+h*θ) (by simpa [abs_of_nonneg h0] using amul (le_refl |h|) ht)
  --> a : |f (c + h * θ) - g c * (c + h * θ - c) - k c / 2 * (c + h * θ - c) ^ 2 - (f c - g c * (c - c) - k c / 2 * (c - c) ^ 2)| ≤ B * h * h * h
  have b : |k c*(h^2/4*(2*θ^2-1))| ≤ |k c| * (h^2/4*1) := amul le_rfl (amul (abs_of_nonneg (by positivity)).le (by rw [abs_le] at *; /-> ht : -1 ≤ θ ∧ θ ≤ 1;  a : -(B * h * h * h) ≤ … ∧ f (c + h * θ) - g c * (c + h * θ - c) - k c / 2 * (c + h * θ - c) ^ 2 - (f c - g c * (c - c) - k c / 2 * (c - c) ^ 2) ≤ B * h * h * h  ⊢ -1 ≤ 2 * θ ^ 2 - 1 ∧ 2 * θ ^ 2 - 1 ≤ 1 -/ constructor <;> nlinarith))
  rw [abs_le] at a b ⊢; constructor <;> linarith [a.1, a.2, b.1, b.2]
def TM (t i : ℕ) (r θ : ℝ) := ∀ J < nJ t, ∀ n < nn t, |fr t J n r - (m0 t i J n + m1 t i J n*θ)| ≤ me t i J n
lemma tm1 {t i θ} (ha : 0 < a0) (hi : i < nc (t/3)) (h0 : 0 ≤ hw (t/3) i) (ht : |θ| ≤ 1) : TM t i (ce (t/3) i + hw (t/3) i*θ) θ := by
  intro J hJ n hn
  --> J : ℕ;  hJ : J < nJ t;  n : ℕ;  hn : n < nn t
  --> ⊢ |fr t J n (ce (t / 3) i + hw (t / 3) i * θ) - (m0 t i J n + m1 t i J n * θ)| ≤ me t i J n
  simp only [m0, m1, me, hJ, hn, hi, and_self, if_true, fr, ← fv0]
  --> ⊢ |f0 t J n + fv 0 t J n (ce (t / 3) i + hw (t / 3) i * θ) - (f0 t J n + (fv 0 t J n (ce (t / 3) i) + fv 2 t J n (ce (t / 3) i) * hw (t / 3) i ^ 2 / 4) + fv 1 t J n (ce (t / 3) i) * hw (t / 3) i * θ)| ≤ |fv 2 t J n (ce (t / 3) i)| * (hw (t / 3) i ^ 2 / 4) + fb 9 3 t J n (ce (t / 3) i) (hw (t / 3) i) * hw (t / 3) i * hw (t / 3) i * hw (t / 3) i
  refine le_trans (le_of_eq ?_) (tay (fvd 0 t J n) (fvd 1 t J n) (fvd 2 t J n) (fbe (by unfold ka; split_ifs <;> linarith) 9 3 J n _ _) h0 ht)
  --> ⊢ … = |fv 0 t J n (ce (t / 3) i + hw (t / 3) i * θ) - (fv 0 t J n (ce (t / 3) i) + fv 2 t J n (ce (t / 3) i) * hw (t / 3) i ^ 2 / 4 + fv (0 + 1) t J n (ce (t / 3) i) * hw (t / 3) i * θ)|
  congr 1; /-> ⊢ f0 t J n + fv 0 t J n (ce (t / 3) i + hw (t / 3) i * θ) - (f0 t J n + (fv 0 t J n (ce (t / 3) i) + fv 2 t J n (ce (t / 3) i) * hw (t / 3) i ^ 2 / 4) + fv 1 t J n (ce (t / 3) i) * hw (t / 3) i * θ) = fv 0 t J n (ce (t / 3) i + hw (t / 3) i * θ) - (fv 0 t J n (ce (t / 3) i) + fv 2 t J n (ce (t / 3) i) * hw (t / 3) i ^ 2 / 4 + fv (0 + 1) t J n (ce (t / 3) i) * hw (t / 3) i * θ) -/ ring
lemma cell {t x} (h : 0 < nc t) (hx : x ∈ Set.Icc (msh t 0) (msh t (nc t))) : ∃ i < nc t, ∃ θ, |θ| ≤ 1 ∧ 0 ≤ hw t i ∧ x = ce t i + hw t i*θ := by
  obtain ⟨i, hi, h1, h2⟩ := exists_mesh_cell (msh t) h hx
  --> i : ℕ;  hi : i < nc t;  h1 : msh t i ≤ x;  h2 : x ≤ msh t (i + 1)
  obtain ⟨a, b, ha, hb, e, k⟩ := Icc_subset_segment ⟨h1, h2⟩
  --> a b : ℝ;  ha : 0 ≤ a;  hb : 0 ≤ b;  e : a + b = 1;  k : a • msh t i + b • msh t (i + 1) = x
  obtain rfl : a = 1-b := by linarith
  refine ⟨i, hi, 2*b-1, by rw [abs_le]; constructor <;> linarith, ?_⟩
  --> ⊢ 0 ≤ hw t i ∧ x = ce t i + hw t i * (2 * b - 1)
  simp only [hw, ce, hi, if_true, smul_eq_mul] at *; /-> k : (1 - b) * msh t i + b * msh t (i + 1) = x;  hi : True  ⊢ 0 ≤ (msh t (i + 1) - msh t i) / 2 ∧ x = (msh t i + msh t (i + 1)) / 2 + (msh t (i + 1) - msh t i) / 2 * (2 * b - 1) -/ constructor <;> linarith
lemma a1 (a : ℝ) {θ : ℝ} (h : |θ| ≤ 1) : |a*θ| ≤ |a| := by simpa using amul (le_refl |a|) h
lemma aadd {a b c d : ℝ} (h : |a| ≤ c) (k : |b| ≤ d) : |a+b| ≤ c+d := (abs_add_le _ _).trans (add_le_add h k)
lemma aeq {a b c : ℝ} (h : |a| ≤ c) (e : b = a) : |b| ≤ c := e ▸ h
lemma pm {u v a b e f A B : ℝ} (h : |u-a| ≤ e) (k : |v-b| ≤ f) (ha : |a| ≤ A) (hb : |b| ≤ B) : |u*v-a*b| ≤ e*(B+f)+A*f :=
  aeq (aadd (amul h (aadd hb k)) (amul ha k)) (by ring)
def kr (t J : ℕ) (r s : ℝ) := ∑ n ∈ range (nn t), sg t J n * (fr t J n r * fr t J n s)
def Kr (t : ℕ) (r s c : ℝ) := ∑ J ∈ range (nJ t), kr t J r s * Zl J c
lemma kre {t i j J r s α β} (h : TM t i r α) (k : TM t j s β) (ha : |α| ≤ 1) (hb : |β| ≤ 1) (hJ : J < nJ t) : |kr t J r s - (k0 t i j J + (k1 t i j J*α + k1 t j i J*β))| ≤ ke t i j J := by
  refine aeq (aadd ((a1 _ hb).trans (a1 _ ha)) (asum fun n hn => amul le_rfl (pm (h J hJ n (mem_range.1 hn)) (k J hJ n (mem_range.1 hn)) (aadd le_rfl (a1 _ ha)) (aadd le_rfl (a1 _ hb))))) ?_
  --> ⊢ … = (∑ n ∈ range (nn t), sg t J n * (m1 t i J n * m1 t j J n)) * α * β + ∑ i_1 ∈ range (nn t), sg t J i_1 * (fr t J i_1 r * fr t J i_1 s - (m0 t i J i_1 + m1 t i J i_1 * α) * (m0 t j J i_1 + m1 t j J i_1 * β))
  simp only [kr, k0, k1, sum_mul, ← sum_add_distrib, ← sum_sub_distrib]; scs; /-> x✝ : x✝¹ ∈ range (nn t)  ⊢ sg t J x✝¹ * (fr t J x✝¹ r * fr t J x✝¹ s) - (sg t J x✝¹ * (m0 t i J x✝¹ * m0 t j J x✝¹) + (sg t J x✝¹ * (m1 t i J x✝¹ * m0 t j J x✝¹) * α + sg t J x✝¹ * (m1 t j J x✝¹ * m0 t i J x✝¹) * β)) = sg t J x✝¹ * (m1 t i J x✝¹ * m1 t j J x✝¹) * α * β + sg t J x✝¹ * (fr t J x✝¹ r * fr t J x✝¹ s - (m0 t i J x✝¹ + m1 t i J x✝¹ * α) * (m0 t j J x✝¹ + m1 t j J x✝¹ * β)) -/ ring
lemma goode {r r1 r2 r3 w w1 w2 w3 α β γ R W : ℝ} (h : good r r1 r2 r3 w w1 w2 w3 = 0) (ha : |α| ≤ 1) (hb : |β| ≤ 1) (hc : |γ| ≤ 1) (hR : r+(r1*α+r2*β+r3*γ) ≤ R) (hW : w+(w1*α+w2*β+w3*γ) ≤ W) : 0 < W ∧ 1 ≤ R*W := by
  have b (x y z) := aadd (aadd (a1 x ha) (a1 y hb)) (a1 z hc)
  --> b : ∀ (x y z : ℝ), |x * α + y * β + z * γ| ≤ |x| + |y| + |z|
  have c (x y z) := (abs_le.1 (b x y z)).1
  --> c : ∀ (x y z : ℝ), -(|x| + |y| + |z|) ≤ x * α + y * β + z * γ
  have k {r w : ℝ} (h1 : 1 ≤ r*w) (h2 : 0 < w) (h3 : r ≤ R) (h4 : w ≤ W) : 0 < W ∧ 1 ≤ R*W := by
    have : 0 < r := pos_of_mul_pos_left (one_pos.trans_le h1) h2.le
    exact ⟨by linarith, h1.trans (mul_le_mul h3 h4 h2.le (by linarith))⟩
  unfold good at h; split_ifs at h with g g
  --> g : |w1| + |w2| + |w3| < w ∧ 1 + (|r * w1 + w * r1| + |r * w2 + w * r2| + |r * w3 + w * r3|) + (|r1| + |r2| + |r3|) * (|w1| + |w2| + |w3|) ≤ r * w
  --> h : 0 = 0
  · exact k (by linarith [g.2, c (r*w1+w*r1) (r*w2+w*r2) (r*w3+w*r3), (abs_le.1 (amul (b r1 r2 r3) (b w1 w2 w3))).1]) (by linarith [g.1, c w1 w2 w3]) hR hW
  --> g✝ : ¬(|w1| + |w2| + |w3| < w ∧ 1 + (|r * w1 + w * r1| + |r * w2 + w * r2| + |r * w3 + w * r3|) + (|r1| + |r2| + |r3|) * (|w1| + |w2| + |w3|) ≤ r * w)
  --> g : |w1| + |w2| + |w3| < w ∧ 1 ≤ (r - (|r1| + |r2| + |r3|)) * (w - (|w1| + |w2| + |w3|));  h : 0 = 0
  · exact k g.2 (by linarith [g.1]) (by linarith [c r1 r2 r3]) (by linarith [c w1 w2 w3])
lemma Zle {J} (h : J < 17) (c) : Zl J c = ∑ i ∈ range 40, fc 3 J 0 i * c^i := by
  simp only [Zl, Pl, lfe 0 c (show J < 40 by omega), fc, if_true, mul_sum, mul_assoc]
lemma coul {ρ s d : ℝ} (h : 0 < ρ) (hs : 0 ≤ s) (hd : s = 0 ∨ ρ^2 ≤ d) : (3*s - s^3*d)/2 ≤ 1/ρ := by
  rcases hd with rfl | hd
  --> hs : 0 ≤ 0  ⊢ (3 * 0 - 0 ^ 3 * d) / 2 ≤ 1 / ρ
  · simp [h.le]
  --> hd : ρ ^ 2 ≤ d
  rw [le_div_iff₀ h]
  --> ⊢ (3 * s - s ^ 3 * d) / 2 * ρ ≤ 1
  have : 0 ≤ (s*ρ-1)^2*(s*ρ+2) := by positivity
  linarith [mul_le_mul_of_nonneg_left hd (show 0 ≤ s^3*ρ by positivity)]
def RR (r s c ρ : ℝ) := 1/ρ + tau*(r^2+s^2) - 2*Kr 0 r s c - fr 2 0 0 r - fr 2 0 0 s
def SS (r : ℝ) := cs + 11*fr 2 0 0 r - Kr 0 r r 1
variable (H : Rad.Facts)
include H
lemma rcell {r : ℝ} (h : 0 ≤ r) : ∃ i < nc 0+1, ∃ θ, |θ| ≤ 1 ∧ (i < nc 0 → r = ce 0 i+hw 0 i*θ) ∧ ce 0 i^2+2*ce 0 i*hw 0 i*θ ≤ r^2 ∧ ∀ t < 3, TM t i r θ := by
  obtain ⟨ha, -, h0, -, -, n0, -, p, q⟩ := H.1
  --> ha : 0 < a0;  h0 : msh 0 0 = 0;  n0 : 0 < nc 0;  p : 0 < msh 0 (nc 0);  q : 20 ≤ a0 * msh 0 (nc 0) ^ 2
  rcases le_total r (msh 0 (nc 0)) with k | k
  --> k : r ≤ msh 0 (nc 0)
  · obtain ⟨i, hi, θ, h1, h2, rfl⟩ := cell n0 ⟨h0.le.trans h, k⟩
    --> i : ℕ;  hi : i < nc 0;  θ : ℝ;  h1 : |θ| ≤ 1;  h2 : 0 ≤ hw 0 i;  h : 0 ≤ ce 0 i + hw 0 i * θ
    --> k : ce 0 i + hw 0 i * θ ≤ msh 0 (nc 0)
    --> ⊢ ∃ i_1 < nc 0 + 1, ∃ θ_1, |θ_1| ≤ 1 ∧ (i_1 < nc 0 → ce 0 i + hw 0 i * θ = ce 0 i_1 + hw 0 i_1 * θ_1) ∧ ce 0 i_1 ^ 2 + 2 * ce 0 i_1 * hw 0 i_1 * θ_1 ≤ (ce 0 i + hw 0 i * θ) ^ 2 ∧ ∀ t < 3, TM t i_1 (ce 0 i + hw 0 i * θ) θ_1
    refine ⟨i, by omega, θ, h1, fun _ => rfl, by linarith [sq_nonneg (hw 0 i*θ)], fun t ht => ?_⟩
    --> t : ℕ;  ht : t < 3  ⊢ TM t i (ce 0 i + hw 0 i * θ) θ
    have := @tm1 t i θ ha; rw [Nat.div_eq_of_lt ht] at this; /-> this : i < nc 0 → 0 ≤ hw 0 i → |θ| ≤ 1 → TM t i (ce 0 i + hw 0 i * θ) θ -/ exact this hi h2 h1
  --> k : msh 0 (nc 0) ≤ r
  refine ⟨nc 0, by omega, 0, by simp, by simp, by simp [ce]; gcongr, fun t ht J hJ n hn => ?_⟩
  --> t : ℕ;  ht : t < 3;  J : ℕ;  hJ : J < nJ t;  n : ℕ;  hn : n < nn t
  --> ⊢ |fr t J n r - (m0 t (nc 0) J n + m1 t (nc 0) J n * 0)| ≤ me t (nc 0) J n
  rw [fr, ← fv0]
  --> ⊢ |f0 t J n + fv 0 t J n r - (m0 t (nc 0) J n + m1 t (nc 0) J n * 0)| ≤ me t (nc 0) J n
  simp only [m0, me, hJ, hn, and_self, if_true, Nat.div_eq_of_lt ht, lt_irrefl, if_false, ce, fr, ← fv0, mul_zero, add_zero, add_sub_cancel_left, fv, fab, sum_mul, mul_assoc, ka, ht.ne]
  --> ⊢ |∑ x ∈ range 40, fD 0 t J n x * (r ^ x * rexp (-a0 * r ^ 2))| ≤ ∑ x ∈ range 40, |fD 0 t J n x| * (msh 0 (nc 0) ^ x * rexp (-a0 * msh 0 (nc 0) ^ 2))
  generalize msh 0 (nc 0) = c at *
  --> c : ℝ;  p : 0 < c;  q : 20 ≤ a0 * c ^ 2;  k : c ≤ r
  --> ⊢ … ≤ ∑ x ∈ range 40, |fD 0 t J n x| * (c ^ x * rexp (-a0 * c ^ 2))
  refine asum fun i hi => amul le_rfl ?_
  --> i : ℕ;  hi : i ∈ range 40  ⊢ |r ^ i * rexp (-a0 * r ^ 2)| ≤ c ^ i * rexp (-a0 * c ^ 2)
  rw [abs_of_nonneg (by positivity)]
  --> ⊢ r ^ i * rexp (-a0 * r ^ 2) ≤ c ^ i * rexp (-a0 * c ^ 2)
  obtain ⟨u, hu, rfl⟩ : ∃ u, 0 ≤ u ∧ r = c*(u+1) := ⟨(r-c)/c, div_nonneg (by linarith) p.le, by field_simp; /-> ⊢ r = r - c + c -/ ring⟩
  --> ⊢ (c * (u + 1)) ^ i * rexp (-a0 * (c * (u + 1)) ^ 2) ≤ c ^ i * rexp (-a0 * c ^ 2)
  calc _ ≤ (c*exp u)^i * exp (-a0*(c*(u+1))^2) := by gcongr; /-> ⊢ u + 1 ≤ rexp u -/ exact add_one_le_exp u
    _ ≤ _ := by
      rw [mul_pow, mul_assoc, ← exp_nat_mul, ← exp_add]; gcongr c^i * exp ?_
      --> ⊢ ↑i * u + -a0 * (c * (u + 1)) ^ 2 ≤ -a0 * c ^ 2
      have : (i:ℝ) ≤ 40 := by exact_mod_cast (mem_range.1 hi).le
      nlinarith [mul_le_mul_of_nonneg_right q hu, mul_le_mul_of_nonneg_right this hu, show 0 ≤ a0*c^2*u^2 by positivity]
theorem onept {r : ℝ} (h : 0 ≤ r) : 0 < fr 2 0 1 r ∧ 1 ≤ SS r * fr 2 0 1 r := by
  obtain ⟨i, hi, θ, ht, -, -, T⟩ := rcell H h
  --> i : ℕ;  hi : i < nc 0 + 1;  θ : ℝ;  ht : |θ| ≤ 1;  T : ∀ t < 3, TM t i r θ
  obtain ⟨j0, -, j2, n2, -⟩ := H.2.1
  --> j0 : nJ 0 = 9;  j2 : nJ 2 = 1;  n2 : nn 2 = 2
  have u (n) (h : n < 2) := (abs_le.1 (T 2 (by omega) 0 (by omega) n (by omega))).1
  --> u : ∀ n < 2, -me 2 i 0 n ≤ fr 2 0 n r - (m0 2 i 0 n + m1 2 i 0 n * θ)
  refine goode (H.2.2.1 i hi) ht ht ht ?_ (by linarith [u 1 (by omega)])
  --> ⊢ cs + 11 * (m0 2 i 0 0 - me 2 i 0 0) - ∑ J ∈ range 9, (z1 J * k0 0 i i J + |z1 J| * ke 0 i i J) + ((11 * m1 2 i 0 0 - ∑ J ∈ range 9, 2 * z1 J * k1 0 i i J) * θ + 0 * θ + 0 * θ) ≤ SS r
  have : Kr 0 r r 1 ≤ (∑ J ∈ range 9, (z1 J*k0 0 i i J + |z1 J| * ke 0 i i J)) + (∑ J ∈ range 9, 2*z1 J*k1 0 i i J)*θ := by
    rw [Kr, j0, sum_mul, ← sum_add_distrib]; refine sum_le_sum fun J hJ => ?_
    --> J : ℕ;  hJ : J ∈ range 9
    --> ⊢ kr 0 J r r * Zl J 1 ≤ z1 J * k0 0 i i J + |z1 J| * ke 0 i i J + 2 * z1 J * k1 0 i i J * θ
    rw [mem_range] at hJ
    --> hJ : J < 9
    rw [show Zl J 1 = z1 J by rw [Zle (by omega)]; /-> ⊢ ∑ i ∈ range 40, fc 3 J 0 i * 1 ^ i = z1 J -/ simp [z1]]
    --> ⊢ kr 0 J r r * z1 J ≤ z1 J * k0 0 i i J + |z1 J| * ke 0 i i J + 2 * z1 J * k1 0 i i J * θ
    linarith [(abs_le.1 (amul (le_refl |z1 J|) (kre (J := J) (T 0 (by omega)) (T 0 (by omega)) ht ht (by omega)))).2]
  unfold SS; /-> ⊢ … ≤ cs + 11 * fr 2 0 0 r - Kr 0 r r 1 -/ linarith [u 0 (by omega)]
theorem pairpt {r s c ρ : ℝ} (hr : 0 ≤ r) (hs : 0 ≤ s) (hc : |c| ≤ 1) (hρ : 0 < ρ) (e : ρ^2 = r^2+s^2-2*r*s*c) : 0 < Kr 1 r s c ∧ 1 ≤ RR r s c ρ * Kr 1 r s c := by
  obtain ⟨i, hi, α, ha, e1, l1, T1⟩ := rcell H hr
  --> i : ℕ;  hi : i < nc 0 + 1;  α : ℝ;  ha : |α| ≤ 1;  e1 : i < nc 0 → r = ce 0 i + hw 0 i * α
  --> l1 : ce 0 i ^ 2 + 2 * ce 0 i * hw 0 i * α ≤ r ^ 2;  T1 : ∀ t < 3, TM t i r α
  obtain ⟨j, hj, β, hb, e2, l2, T2⟩ := rcell H hs
  --> j : ℕ;  hj : j < nc 0 + 1;  β : ℝ;  hb : |β| ≤ 1;  e2 : j < nc 0 → s = ce 0 j + hw 0 j * β
  --> l2 : ce 0 j ^ 2 + 2 * ce 0 j * hw 0 j * β ≤ s ^ 2;  T2 : ∀ t < 3, TM t j s β
  wlog o : j ≤ i generalizing r s i j α β
  --> this : ∀ {r s : ℝ}, 0 ≤ r → 0 ≤ s → ρ ^ 2 = r ^ 2 + s ^ 2 - 2 * r * s * c → ∀ i < nc 0 + 1, ∀ (α : ℝ), |α| ≤ 1 → (i < nc 0 → r = ce 0 i + hw 0 i * α) → ce 0 i ^ 2 + 2 * ce 0 i * hw 0 i * α ≤ r ^ 2 → (∀ t < 3, TM t i r α) → ∀ j < nc 0 + 1, ∀ (β : ℝ), |β| ≤ 1 → (j < nc 0 → s = ce 0 j + hw 0 j * β) → ce 0 j ^ 2 + 2 * ce 0 j * hw 0 j * β ≤ s ^ 2 → (∀ t < 3, TM t j s β) → j ≤ i → 0 < Kr 1 r s c ∧ 1 ≤ RR r s c ρ * Kr 1 r s c
  --> o : ¬j ≤ i
  · have k (t) : Kr t s r c = Kr t r s c := by simp only [Kr, kr, mul_comm]
    have := this hs hr (by linarith) j hj β hb e2 l2 T2 i hi α ha e1 l1 T1 (by omega)
    --> this : 0 < Kr 1 s r c ∧ 1 ≤ RR s r c ρ * Kr 1 s r c
    simp only [RR, k] at *; /-> k : ∀ (t : ℕ), True;  this : 0 < Kr 1 r s c ∧ 1 ≤ (1 / ρ + tau * (s ^ 2 + r ^ 2) - 2 * Kr 0 r s c - fr 2 0 0 s - fr 2 0 0 r) * Kr 1 r s c  ⊢ 0 < Kr 1 r s c ∧ 1 ≤ (1 / ρ + tau * (r ^ 2 + s ^ 2) - 2 * Kr 0 r s c - fr 2 0 0 r - fr 2 0 0 s) * Kr 1 r s c -/ exact ⟨this.1, by linarith [this.2]⟩
  --> o : j ≤ i
  obtain ⟨a, tp, -, c0, c1, -, n1, -⟩ := H.1
  --> a : 0 < a0;  tp : 0 ≤ tau;  c0 : msh 1 0 = -1;  c1 : msh 1 (nc 1) = 1;  n1 : 0 < nc 1
  obtain ⟨j0, j1, j2, n2, j3, n3, f3⟩ := H.2.1
  --> j0 : nJ 0 = 9;  j1 : nJ 1 ≤ 17;  j2 : nJ 2 = 1;  n2 : nn 2 = 2;  j3 : nJ 3 = 17;  n3 : nn 3 = 1
  --> f3 : ∀ J < 17, f0 3 J 0 = 0
  obtain ⟨k, hk, γ, hg, h0, e3⟩ := cell (x := c) n1 (by rw [c0, c1]; /-> ⊢ c ∈ Set.Icc (-1) 1 -/ exact abs_le.1 hc)
  --> k : ℕ;  hk : k < nc 1;  γ : ℝ;  hg : |γ| ≤ 1;  h0 : 0 ≤ hw 1 k;  e3 : c = ce 1 k + hw 1 k * γ
  have T3 : TM 3 k c γ := e3 ▸ tm1 (t := 3) a hk h0 hg
  have zz (J) (h : J < 17) : |Zl J c - (m0 3 k J 0 + m1 3 k J 0*γ)| ≤ me 3 k J 0 := by
    simpa [fr, f3 J h, PG, ka, Zle h] using T3 J (by omega) 0 (by omega)
  have K (t) (ht : t < 3) (hJ : nJ t ≤ 17) := abs_le.1 <| aeq (b := Kr t r s c - ((∑ J ∈ range (nJ t), k0 t i j J*m0 3 k J 0) + (∑ J ∈ range (nJ t), k1 t i j J*m0 3 k J 0)*α + (∑ J ∈ range (nJ t), k1 t j i J*m0 3 k J 0)*β + (∑ J ∈ range (nJ t), k0 t i j J*m1 3 k J 0)*γ))
    (aadd (aadd ((a1 _ hg).trans (a1 (∑ J ∈ range (nJ t), k1 t i j J*m1 3 k J 0) ha)) ((a1 _ hg).trans (a1 (∑ J ∈ range (nJ t), k1 t j i J*m1 3 k J 0) hb)))
      (asum (t := range (nJ t)) fun J h => pm (kre (T1 t ht) (T2 t ht) ha hb (mem_range.1 h)) (zz J ((mem_range.1 h).trans_le hJ)) (aadd le_rfl (aadd (a1 _ ha) (a1 _ hb))) (aadd le_rfl (a1 _ hg))))
    (by simp only [Kr, sum_mul, ← sum_add_distrib, ← sum_sub_distrib]; scs; /-> t : ℕ;  ht : t < 3;  hJ : nJ t ≤ 17;  x✝ : x✝¹ ∈ range (nJ t)  ⊢ kr t x✝¹ r s * Zl x✝¹ c - (k0 t i j x✝¹ * m0 3 k x✝¹ 0 + k1 t i j x✝¹ * m0 3 k x✝¹ 0 * α + k1 t j i x✝¹ * m0 3 k x✝¹ 0 * β + k0 t i j x✝¹ * m1 3 k x✝¹ 0 * γ) = k1 t i j x✝¹ * m1 3 k x✝¹ 0 * α * γ + k1 t j i x✝¹ * m1 3 k x✝¹ 0 * β * γ + (kr t x✝¹ r s * Zl x✝¹ c - (k0 t i j x✝¹ + (k1 t i j x✝¹ * α + k1 t j i x✝¹ * β)) * (m0 3 k x✝¹ 0 + m1 3 k x✝¹ 0 * γ)) -/ ring)
  have G : cellp i j = 0 := H.2.2.2.1 i hi j (by omega)
  simp only [cellp, za] at G
  have G := sum_eq_zero_iff.1 G k (mem_range.2 hk)
  refine goode G ha hb hg ?_ (by linarith only [(K 1 (by omega) j1).1])
  generalize hS : (ite (i < nc 0 ∧ j < nc 0) _ _ : ℝ) = S
  --> S : ℝ
  --> hS : (if i < nc 0 ∧ j < nc 0 then 1 / √(ce 0 i * ce 0 i + ce 0 j * ce 0 j + hw 0 i * hw 0 i + hw 0 j * hw 0 j + 2 * |hw 0 i * hw 0 j| - 2 * ce 0 i * ce 0 j * ce 1 k + 2 * (|hw 0 i * ce 0 j| + |ce 0 i * hw 0 j|) * |hw 1 k| + 0.2) else 0) = S
  --> ⊢ (long)
  have C := coul (s := S) (d := ce 0 i^2+ce 0 j^2+hw 0 i^2+hw 0 j^2+2*|hw 0 i*hw 0 j| - 2*ce 0 i*ce 0 j*ce 1 k + 2*(|hw 0 i*ce 0 j|+|ce 0 i*hw 0 j|)*|hw 1 k| + 2*hw 0 i*(ce 0 i-ce 0 j*ce 1 k)*α + 2*hw 0 j*(ce 0 j-ce 0 i*ce 1 k)*β - 2*ce 0 i*ce 0 j*hw 1 k*γ) hρ (by rw [← hS]; split_ifs <;> positivity) (by
    --> ⊢ S = 0 ∨ ρ ^ 2 ≤ ce 0 i ^ 2 + ce 0 j ^ 2 + hw 0 i ^ 2 + hw 0 j ^ 2 + 2 * |hw 0 i * hw 0 j| - 2 * ce 0 i * ce 0 j * ce 1 k + 2 * (|hw 0 i * ce 0 j| + |ce 0 i * hw 0 j|) * |hw 1 k| + 2 * hw 0 i * (ce 0 i - ce 0 j * ce 1 k) * α + 2 * hw 0 j * (ce 0 j - ce 0 i * ce 1 k) * β - 2 * ce 0 i * ce 0 j * hw 1 k * γ
    split_ifs at hS with h; swap; /-> h : ¬(i < nc 0 ∧ j < nc 0);  hS : 0 = S -/ exact .inl hS.symm
    --> h : i < nc 0 ∧ j < nc 0
    --> hS : 1 / √(ce 0 i * ce 0 i + ce 0 j * ce 0 j + hw 0 i * hw 0 i + hw 0 j * hw 0 j + 2 * |hw 0 i * hw 0 j| - 2 * ce 0 i * ce 0 j * ce 1 k + 2 * (|hw 0 i * ce 0 j| + |ce 0 i * hw 0 j|) * |hw 1 k| + 0.2) = S
    right; rw [e, e1 h.1, e2 h.2]
    --> ⊢ (ce 0 i + hw 0 i * α) ^ 2 + (ce 0 j + hw 0 j * β) ^ 2 - 2 * (ce 0 i + hw 0 i * α) * (ce 0 j + hw 0 j * β) * c ≤ …
    have b1 := (abs_le.1 (((a1 _ hc).trans (a1 _ hb)).trans (a1 (hw 0 i*hw 0 j) ha))).1
    --> b1 : -|hw 0 i * hw 0 j| ≤ hw 0 i * hw 0 j * α * β * c
    have b2 := (abs_le.1 (amul (aadd (a1 (hw 0 i*ce 0 j) ha) (a1 (ce 0 i*hw 0 j) hb)) (a1 (hw 1 k) hg))).1
    --> b2 : -((|hw 0 i * ce 0 j| + |ce 0 i * hw 0 j|) * |hw 1 k|) ≤ (hw 0 i * ce 0 j * α + ce 0 i * hw 0 j * β) * (hw 1 k * γ)
    rw [e3] at b1 ⊢
    --> b1 : -|hw 0 i * hw 0 j| ≤ hw 0 i * hw 0 j * α * β * (ce 1 k + hw 1 k * γ)
    --> ⊢ … - … * (ce 1 k + hw 1 k * γ) ≤ …
    linarith only [b1, b2, sq_le_sq.2 (a1 (hw 0 i) ha), sq_le_sq.2 (a1 (hw 0 j) hb)])
  --> C : (3 * S - S ^ 3 * (ce 0 i ^ 2 + ce 0 j ^ 2 + hw 0 i ^ 2 + hw 0 j ^ 2 + 2 * |hw 0 i * hw 0 j| - 2 * ce 0 i * ce 0 j * ce 1 k + 2 * (|hw 0 i * ce 0 j| + |ce 0 i * hw 0 j|) * |hw 1 k| + 2 * hw 0 i * (ce 0 i - ce 0 j * ce 1 k) * α + 2 * hw 0 j * (ce 0 j - ce 0 i * ce 1 k) * β - 2 * ce 0 i * ce 0 j * hw 1 k * γ)) / 2 ≤ 1 / ρ
  --> ⊢ (long)
  unfold RR
  linarith only [C, (K 0 (by omega) (by omega)).2, mul_le_mul_of_nonneg_left l1 tp, mul_le_mul_of_nonneg_left l2 tp, (abs_le.1 (T1 2 (by omega) 0 (by omega) 0 (by omega))).2, (abs_le.1 (T2 2 (by omega) 0 (by omega) 0 (by omega))).2]
end Z
end
end

-- Module One
def One.Facts : Prop :=
  (∀ «a» : ℕ, «a» < (Numerics.«ns») → (((Numerics.«sl» «a») < (9 : ℕ)) ∧ ((Numerics.«ro» «a» «a») ≤ (2 : ℝ)))) ∧
  ((∀ «J» : ℕ, «J» < (9 : ℕ) → (∀ «n» : ℕ, «n» < (Numerics.«nn» (0 : ℕ)) → (((Numerics.«f0» (0 : ℕ) «J» «n») = (0 : ℝ)) ∨ («J» = (0 : ℕ))))) ∧ (∀ «J» : ℕ, «J» < … (the rest restates the numerics in Lean)
section
noncomputable section
set_option maxHeartbeats 400000
namespace Z
open QM Finset Numerics Real
def RY (R : ℝ → ℝ) (l i : ℕ) (x : Space) := R ‖x‖ * Yn l i x
def Ro (a : ℕ) := PG 18 (oc a) a0
def Rf (l k : ℕ) := PG 60 (Fc l k) (Fe k * a0)
def Ff (l i k : ℕ) := RY (Rf l k) l i
lemma rPG (n c) {a} (h : 0 < a) : Rapid fun x : Space => PG n c a ‖x‖ := by
  have : Rapid fun x : Space => exp (-a*‖x‖^2) := by fun_prop (disch := assumption)
  exact this.slow_mul (by fun_prop)
lemma rRY (n c l i) {a} (h : 0 < a) : Rapid (RY (PG n c a) l i) := (rPG n c h).mul_slow (sY l i)
lemma scat {ι} (t : Finset ι) (c : ι → ℝ) (p : ι → ℕ) (h : ∀ j ∈ t, p j < 60) (a r) : PG 60 (fun i => ∑ j ∈ t, if i = p j then c j else 0) a r = (∑ j ∈ t, c j * r^p j) * exp (-a*r^2) := by
  unfold PG; congr 1; simp only [sum_mul]; rw [sum_comm]; sc j hj; /-> j : ι;  hj : j ∈ t  ⊢ ∑ x ∈ range 60, (if x = p j then c j else 0) * r ^ x = c j * r ^ p j -/ simp [h j hj]
def HI (f : ℝ → ℝ) (v : ℝ) := IntegrableOn f (Set.Ioi 0) ∧ ∫ r in Set.Ioi 0, f r = v
lemma HI.sum {ι} (t : Finset ι) {f : ι → ℝ → ℝ} {v : ι → ℝ} (h : ∀ i, HI (f i) (v i)) : HI (fun r => ∑ i ∈ t, f i r) (∑ i ∈ t, v i) :=
  ⟨integrable_finsetSum _ fun i _ => (h i).1, by rw [integral_finsetSum _ fun i _ => (h i).1]; sc i _; exact (h i).2⟩
lemma HI.mul {f v} (c : ℝ) (h : HI f v) : HI (fun r => c*f r) (c*v) := ⟨h.1.const_mul c, by rw [integral_const_mul, h.2]⟩
lemma HI.add {f v g w} (h : HI f v) (k : HI g w) : HI (fun r => f r+g r) (v+w) := ⟨h.1.add k.1, by rw [integral_add h.1 k.1, h.2, k.2]⟩
lemma mome (ha : 0 < a0) {e : ℕ} (he : 0 < e) (n : ℕ) : HI (fun r => r^n * exp (-(e*a0)*r^2)) (mom n e) := by
  have hb : 0 < e*a0 := by positivity
  have h (n : ℕ) : (-1:ℝ) < n := by linarith [n.cast_nonneg (α := ℝ)]
  refine ⟨by simpa using integrableOn_rpow_mul_exp_neg_mul_sq hb (h n), ?_⟩
  --> ⊢ ∫ (r : ℝ) in Set.Ioi 0, (fun r => r ^ n * rexp (-(↑e * a0) * r ^ 2)) r = mom n e
  have g (n : ℕ) := integral_rpow_mul_exp_neg_mul_rpow two_pos (h n) hb
  --> g : ∀ (n : ℕ), ∫ (x : ℝ) in Set.Ioi 0, x ^ ↑n * rexp (-(↑e * a0) * x ^ 2) = (↑e * a0) ^ (-(↑n + 1) / 2) * (1 / 2) * Gamma ((↑n + 1) / 2)
  simp only [rpow_natCast, rpow_two] at g
  --> g : ∀ (n : ℕ), ∫ (x : ℝ) in Set.Ioi 0, x ^ n * rexp (-(↑e * a0) * x ^ 2) = …
  induction n using Nat.twoStepInduction with
  --> ⊢ ∫ (r : ℝ) in Set.Ioi 0, (fun r => r ^ 0 * rexp (-(↑e * a0) * r ^ 2)) r = mom 0 e
  | zero => rw [mom]; /-> ⊢ … = if 0 = 0 then √(π / (↑e * a0)) / 2 else if 0 = 1 then 1 / (2 * (↑e * a0)) else (↑0 - 1) / (2 * (↑e * a0)) * mom (0 - 2) e -/ simpa using integral_gaussian_Ioi (e*a0)
  --> ⊢ ∫ (r : ℝ) in Set.Ioi 0, (fun r => r ^ 1 * rexp (-(↑e * a0) * r ^ 2)) r = mom 1 e
  | one => rw [g, mom]; /-> ⊢ (↑e * a0) ^ (-(↑1 + 1) / 2) * (1 / 2) * Gamma ((↑1 + 1) / 2) = if 1 = 0 then √(π / (↑e * a0)) / 2 else if 1 = 1 then 1 / (2 * (↑e * a0)) else (↑1 - 1) / (2 * (↑e * a0)) * mom (1 - 2) e -/ norm_num [rpow_neg_one]
  | more n ih _ =>
    --> ih : ∫ (r : ℝ) in Set.Ioi 0, (fun r => r ^ n * rexp (-(↑e * a0) * r ^ 2)) r = mom n e
    --> a✝ : ∫ (r : ℝ) in Set.Ioi 0, (fun r => r ^ (n + 1) * rexp (-(↑e * a0) * r ^ 2)) r = mom (n + 1) e
    --> ⊢ ∫ (r : ℝ) in Set.Ioi 0, (fun r => r ^ (n + 2) * rexp (-(↑e * a0) * r ^ 2)) r = mom (n + 2) e
    rw [mom, if_neg (by omega), if_neg (by omega), Nat.add_sub_cancel, ← ih, g, g]; push_cast
    --> ⊢ (↑e * a0) ^ (-(↑n + 2 + 1) / 2) * (1 / 2) * Gamma ((↑n + 2 + 1) / 2) = (↑n + 2 - 1) / (2 * (↑e * a0)) * ((↑e * a0) ^ (-(↑n + 1) / 2) * (1 / 2) * Gamma ((↑n + 1) / 2))
    rw [show (n+2+1:ℝ)/2 = (n+1)/2+1 by ring, Gamma_add_one (by positivity), show -(n+2+1:ℝ)/2 = -(n+1)/2-1 by ring, rpow_sub_one hb.ne']; /-> ⊢ (↑e * a0) ^ (-(↑n + 1) / 2) / (↑e * a0) * (1 / 2) * ((↑n + 1) / 2 * Gamma ((↑n + 1) / 2)) = … -/ ring
lemma gram {w : ℝ → ℝ} {M : ℕ → ℝ} {a b g : ℝ} (h : ∀ k, HI (fun r => w r * (r^(k+2) * exp (-g*r^2))) (M k)) (e : g = a+b) (n c d) :
    ∫ r in Set.Ioi 0, r^2 * (w r * (PG n c a r * PG n d b r)) = ∑ i ∈ range n, ∑ j ∈ range n, c i * M (i+j) * d j := by
  simp only [mul_right_comm (c _)]
  --> ⊢ … = ∑ x ∈ range n, ∑ x_1 ∈ range n, c x * d x_1 * M (x + x_1)
  rw [← (HI.sum (range n) fun i => HI.sum (range n) fun j => (h (i+j)).mul (c i*d j)).2]
  --> ⊢ … = ∫ (r : ℝ) in Set.Ioi 0, (fun r => ∑ i ∈ range n, ∑ i_1 ∈ range n, c i * d i_1 * (w r * (r ^ (i + i_1 + 2) * rexp (-g * r ^ 2)))) r
  congr 1; ext r; simp only [PG, sum_mul]; simp only [mul_sum, e, neg_add, add_mul, exp_add]; scs; /-> r : ℝ;  x✝² : x✝³ ∈ range n;  x✝ : x✝¹ ∈ range n  ⊢ r ^ 2 * (w r * (c x✝³ * r ^ x✝³ * rexp (-a * r ^ 2) * (d x✝¹ * r ^ x✝¹ * rexp (-b * r ^ 2)))) = c x✝³ * d x✝¹ * (w r * (r ^ (x✝³ + x✝¹ + 2) * (rexp (-a * r ^ 2) * rexp (-b * r ^ 2)))) -/ ring
lemma Tme (ha : 0 < a0) {e t : ℕ} (he : 0 < e) (ht : t < 2) (J n k) : HI (fun r => fr (t+1) J n r * (r^(k+2) * exp (-(e*a0)*r^2))) (Tm t J n e k) := by
  have := ((mome ha he (k+2)).mul (f0 (t+1) J n)).add (HI.sum (range 40) fun i => (mome ha (Nat.succ_pos e) (k+i+2)).mul (fc (t+1) J n i))
  --> this : HI (fun r => f0 (t + 1) J n * (r ^ (k + 2) * rexp (-(↑e * a0) * r ^ 2)) + ∑ i ∈ range 40, fc (t + 1) J n i * (r ^ (k + i + 2) * rexp (-(↑e.succ * a0) * r ^ 2))) (f0 (t + 1) J n * mom (k + 2) e + ∑ i ∈ range 40, fc (t + 1) J n i * mom (k + i + 2) e.succ)
  convert this using 2 with r
  --> r : ℝ
  --> ⊢ … = f0 (t + 1) J n * (r ^ (k + 2) * rexp (-(↑e * a0) * r ^ 2)) + ∑ i ∈ range 40, fc (t + 1) J n i * (r ^ (k + i + 2) * rexp (-(↑e.succ * a0) * r ^ 2))
  · simp only [fr, PG, ka, show t+1 ≠ 3 by omega, if_false, add_mul, sum_mul, Nat.cast_succ, neg_add, exp_add, one_mul]; congr 1; scs; /-> x✝ : x✝¹ ∈ range 40  ⊢ fc (t + 1) J n x✝¹ * r ^ x✝¹ * rexp (-a0 * r ^ 2) * … = fc (t + 1) J n x✝¹ * (r ^ (k + x✝¹ + 2) * (rexp (-(↑e * a0) * r ^ 2) * rexp (-a0 * r ^ 2))) -/ ring
  --> ⊢ Tm t J n e k = f0 (t + 1) J n * mom (k + 2) e + ∑ i ∈ range 40, fc (t + 1) J n i * mom (k + i + 2) e.succ
  all_goals rfl
lemma sfr (ha : 0 < a0) {t} (ht : t < 3) (J n) : Slow fun x : Space => fr t J n ‖x‖ := (Slow.const _).add (rPG _ _ (by simpa [ka, ht.ne] using ha)).slow
lemma ovRY (ha : 0 < a0) (n c d) {l i} (h : i < 2*l+1) (k j) : ovl (RY (PG n c a0) l i) (RY (PG n d a0) k j) = if l = k ∧ i = j then ∑ i ∈ range n, ∑ j ∈ range n, c i * mom (i+j+2) 2 * d j else 0 := by
  rw [ovl, sep (fun r => 1*(PG n c a0 r*PG n d a0 r)) (fun x => Y l i x*Y k j x) ((rRY _ _ _ _ ha).mul_slow (rRY _ _ _ _ ha).slow).integrable (fun x => by simp only [RY, Yn]; ring), Yo h,
    gram (w := fun _ => 1) (M := fun k => mom (k+2) 2) (g := (2:ℕ)*a0) (fun k => by simpa only [one_mul] using mome ha two_pos (k+2)) (by push_cast; /-> ⊢ 2 * a0 = a0 + a0 -/ ring)]
  --> ⊢ ((∑ i ∈ range n, …) * if l = k ∧ i = j then 1 else 0) = if l = k ∧ i = j then ∑ i ∈ range n, ∑ j ∈ range n, c i * mom (i + j + 2) 2 * d j else 0
  simp
lemma Fep (k) : 0 < Fe k := by unfold Fe; /-> ⊢ 0 < if k < ns then 1 else if k < ns + ns then 2 else 1 -/ split_ifs <;> omega
lemma rF (ha : 0 < a0) (l i k) : Rapid (Ff l i k) := rRY _ _ _ _ (mul_pos (Nat.cast_pos.2 (Fep k)) ha)
def v0 (x : Space) := (2*a0)^2/2*‖x‖^2
lemma wv0 : Weight v0 := by unfold v0; /-> ⊢ Weight fun x => (2 * a0) ^ 2 / 2 * ‖x‖ ^ 2 -/ fun_prop
def mo (l i j : ℕ) (x : Space) := (‖x‖^2)^j * exp (-a0*‖x‖^2) * solidHarmonic l (mz i) x
lemma moe {l i} (h : i < 2*l+1) (j x) : mo l i j x = ‖x‖^(l+2*j) * exp (-a0*‖x‖^2) * Yn l i x := by
  have := solidHarmonic_smul (mzm h) ‖x‖ (nr x)
  --> this : solidHarmonic l (mz i) (‖x‖ • nr x) = ‖x‖ ^ l * solidHarmonic l (mz i) (nr x)
  rw [nrs] at this; rw [mo, this, Yn, Y, if_pos h]; /-> this : solidHarmonic l (mz i) x = ‖x‖ ^ l * solidHarmonic l (mz i) (nr x)  ⊢ (‖x‖ ^ 2) ^ j * rexp (-a0 * ‖x‖ ^ 2) * (‖x‖ ^ l * solidHarmonic l (mz i) (nr x)) = … * solidHarmonic l (mz i) (nr x) -/ ring
lemma tmo (ha : 0 < a0) (l i j) : Trial (mo l i j) := by unfold mo; /-> ⊢ Trial fun x => (‖x‖ ^ 2) ^ j * rexp (-a0 * ‖x‖ ^ 2) * solidHarmonic l (mz i) x -/ fun_prop (disch := assumption)
lemma fmo (ha : 0 < a0) {l i} (h : i < 2*l+1) (j : ℕ) {u} (hu : Trial u) : form₁ v0 (mo l i j) u = ∫ x, (a0*(4*j+2*l+3) * mo l i j x - j*(2*j+2*l+1) * mo l i (j-1) x) * u x := by
  have t := tmo ha l i
  --> t : ∀ (j : ℕ), Trial (mo l i j)
  have cn : ContDiff ℝ (⊤:ℕ∞) fun x : Space => ‖x‖^2 := contDiff_norm_sq ℝ
  let f (j : ℕ) (x : Space) := (‖x‖^2)^j * exp (-a0*‖x‖^2)
  have cf (j) : ContDiff ℝ (⊤:ℕ∞) (f j) := (cn.pow j).mul (contDiff_const.mul cn).exp
  have df (j x) : DifferentiableAt ℝ (f j) x := (cf j).differentiable (by simp) x
  have d1 (j : ℕ) (k x) : pd (unit k) (f j) x = (j*f (j-1) x - a0*f j x) * (2*x k) := by
    rw [pd_comp (f := fun x : Space => ‖x‖^2) ((hasDerivAt_pow j _).fun_mul ((hasDerivAt_id' _).const_mul (-a0)).exp) (cn.differentiable (by simp) x), Harmonic.pd_norm_fun]; simp only [f]; /-> ⊢ (↑j * (‖x‖ ^ 2) ^ (j - 1) * rexp (-a0 * ‖x‖ ^ 2) + (‖x‖ ^ 2) ^ j * (rexp (-a0 * ‖x‖ ^ 2) * (-a0 * 1))) * (2 * x.ofLp k) = (↑j * ((‖x‖ ^ 2) ^ (j - 1) * rexp (-a0 * ‖x‖ ^ 2)) - a0 * ((‖x‖ ^ 2) ^ j * rexp (-a0 * ‖x‖ ^ 2))) * (2 * x.ofLp k) -/ ring
  refine green₁ [] wv0 (t j) hu (by fun_prop) (fun x _ => (((cf j).mul (contDiff_solidHarmonic _ _)).of_le (by norm_cast)).contDiffAt) fun x _ => ?_
  --> x : Space;  x✝ : x ∉ []  ⊢ -lap (mo l i j) x / 2 + v0 x * mo l i j x = … - …
  have d2 (k) : pd (unit k) (pd (unit k) (f j)) x = (j*((j-1:ℕ)*f (j-1-1) x - a0*f (j-1) x) - a0*(j*f (j-1) x - a0*f j x))*4*x k^2 + 2*(j*f (j-1) x - a0*f j x) := by
    rw [funext (d1 j k)]; clear_value f
    --> ⊢ pd (unit k) (fun x => (↑j * f (j - 1) x - a0 * f j x) * (2 * x.ofLp k)) x = …
    rw [pd_mul (((df _ _).const_mul _).fun_sub ((df _ _).const_mul _)) (by fun_prop), pd_sub ((df _ _).const_mul _) ((df _ _).const_mul _)]
    --> ⊢ (pd (unit k) (fun y => ↑j * f (j - 1) y) x - pd (unit k) (fun y => a0 * f j y) x) * (2 * x.ofLp k) + (↑j * f (j - 1) x - a0 * f j x) * pd (unit k) (fun x => 2 * x.ofLp k) x = …
    simp only [Harmonic.pd_const_mul_fun, d1, Harmonic.pd_coord_fun]; simp [unit]; /-> ⊢ (↑j * (… * (2 * x.ofLp k)) - a0 * ((↑j * f (j - 1) x - a0 * f j x) * (2 * x.ofLp k))) * (2 * x.ofLp k) + (↑j * f (j - 1) x - a0 * f j x) * 2 = (↑j * (↑(j - 1) * f (j - 1 - 1) x - a0 * f (j - 1) x) - …) * 4 * x.ofLp k ^ 2 + 2 * (↑j * f (j - 1) x - a0 * f j x) -/ ring
  have : lap (mo l i j) x = _ := Harmonic.lap_mul (cf j) (contDiff_solidHarmonic l (mz i)) x
  --> this : lap (mo l i j) x = lap (f j) x * solidHarmonic l (mz i) x + 2 * ∑ k, pd (unit k) (f j) x * pd (unit k) (solidHarmonic l (mz i)) x + f j x * lap (solidHarmonic l (mz i)) x
  rw [this, lap_solidHarmonic, lap]
  --> ⊢ -((∑ k, pd (unit k) (pd (unit k) (f j)) x) * solidHarmonic l (mz i) x + 2 * ∑ k, pd (unit k) (f j) x * pd (unit k) (solidHarmonic l (mz i)) x + f j x * 0) / 2 + v0 x * mo l i j x = …
  simp only [d2, d1, sum_add_distrib, ← mul_sum, ← nsq, mul_assoc, pd_solidHarmonic (mzm h)]
  --> ⊢ -(((↑j * (↑(j - 1) * f (j - 1 - 1) x - a0 * f (j - 1) x) - a0 * (↑j * f (j - 1) x - a0 * f j x)) * (4 * ‖x‖ ^ 2) + 2 * ∑ i, (↑j * f (j - 1) x - a0 * f j x)) * solidHarmonic l (mz i) x + 2 * ((↑j * f (j - 1) x - a0 * f j x) * (2 * (↑l * solidHarmonic l (mz i) x))) + f j x * 0) / 2 + v0 x * mo l i j x = a0 * ((4 * ↑j + 2 * ↑l + 3) * mo l i j x) - ↑j * ((2 * ↑j + 2 * ↑l + 1) * mo l i (j - 1) x)
  obtain _ | _ | j := j <;> simp [f, mo, v0] <;> ring
def Xf (l i k : ℕ) := RY (PG 60 (Xc l k) a0) l i
def Ef (l i k : ℕ) := RY (PG 60 (Ec l k) a0) l i
lemma fX (ha : 0 < a0) {l i} (hl : l < 18) (h : i < 2*l+1) (k) : Trial (Xf l i k) ∧ ∀ u, Trial u → form₁ v0 (Xf l i k) u - EN * ovl (Xf l i k) u = ovl (Ef l i k) u := by
  have t := tmo ha l i
  --> t : ∀ (j : ℕ), Trial (mo l i j)
  have e : Xf l i k = fun x => ∑ j ∈ range 9, xc l k j * mo l i j x := by
    ext x; unfold Xf RY Xc; rw [scat _ _ _ (by simp only [mem_range]; omega)]; simp only [sum_mul, moe h]; scs; /-> x : Space;  x✝ : x✝¹ ∈ range 9  ⊢ xc l k x✝¹ * ‖x‖ ^ (l + 2 * x✝¹) * rexp (-a0 * ‖x‖ ^ 2) * Yn l i x = xc l k x✝¹ * (‖x‖ ^ (l + 2 * x✝¹) * rexp (-a0 * ‖x‖ ^ 2) * Yn l i x) -/ ring
  rw [e]; refine ⟨by fun_prop, fun u hu => ?_⟩
  --> u : Space → ℝ;  hu : Trial u
  --> ⊢ form₁ v0 (fun x => ∑ j ∈ range 9, xc l k j * mo l i j x) u - EN * ovl (fun x => ∑ j ∈ range 9, xc l k j * mo l i j x) u = ovl (Ef l i k) u
  have := form₁_sum_sum wv0 (range 9) {0} (xc l k) (fun _ : ℕ => 1) (fun j _ => t j) (fun _ _ => hu)
  --> this : (form₁ v0 (fun x => ∑ i_1 ∈ range 9, xc l k i_1 * mo l i i_1 x) fun x => ∑ j ∈ {0}, 1 * u x) = ∑ i_1 ∈ range 9, ∑ j ∈ {0}, xc l k i_1 * form₁ v0 (mo l i i_1) u * 1
  simp only [sum_singleton, one_mul, mul_one] at this
  --> this : (form₁ v0 … fun x => u x) = ∑ x ∈ range 9, xc l k x * form₁ v0 (mo l i x) u
  rw [this]; simp only [fmo ha h _ hu, ovl, ← integral_const_mul]
  --> ⊢ (∑ x ∈ range 9, ∫ (a : Space), xc l k x * ((a0 * (4 * ↑x + 2 * ↑l + 3) * mo l i x a - ↑x * (2 * ↑x + 2 * ↑l + 1) * mo l i (x - 1) a) * u a)) - ∫ (a : Space), EN * ((∑ j ∈ range 9, xc l k j * mo l i j a) * u a) = ∫ (y : Space), Ef l i k y * u y
  rw [← integral_finsetSum _ (fun _ _ => by fun_prop), ← integral_sub (by fun_prop) (by fun_prop)]; congr 1; ext x
  --> x : Space
  --> ⊢ ∑ i_1 ∈ range 9, xc l k i_1 * ((a0 * (4 * ↑i_1 + 2 * ↑l + 3) * mo l i i_1 x - ↑i_1 * (2 * ↑i_1 + 2 * ↑l + 1) * mo l i (i_1 - 1) x) * u x) - EN * ((∑ j ∈ range 9, xc l k j * mo l i j x) * u x) = Ef l i k x * u x
  have ad (c d : ℕ → ℝ) (a r) : PG 60 (fun i => c i+d i) a r = PG 60 c a r + PG 60 d a r := by simp only [PG, add_mul, sum_add_distrib]
  unfold Ef RY Ec; rw [ad, scat _ _ _ (by simp only [mem_range]; omega), scat _ _ _ (by simp only [mem_range]; /-> ⊢ ∀ j < 9, l + 2 * (j - 1) < 60 -/ omega)]
  --> ⊢ … = ((∑ j ∈ range 9, xc l k j * (a0 * (4 * ↑j + 2 * ↑l + 3) - EN) * ‖x‖ ^ (l + 2 * j)) * rexp (-a0 * ‖x‖ ^ 2) + (∑ j ∈ range 9, -(xc l k j * ↑j * (2 * ↑j + 2 * ↑l + 1)) * ‖x‖ ^ (l + 2 * (j - 1))) * rexp (-a0 * ‖x‖ ^ 2)) * Yn l i x * u x
  simp only [sum_mul, mul_sum, ← sum_add_distrib, ← sum_sub_distrib, moe h]; scs; /-> x✝ : x✝¹ ∈ range 9  ⊢ (long) -/ ring
lemma count (ha : 0 < a0) {ι : Type} (s : Finset ι) (hs : (shellsBelow 18).card ≤ s.card) (X E : ι → Space → ℝ) (h : ∀ i ∈ s, Trial (X i) ∧ ∀ u, Trial u → form₁ v0 (X i) u - EN * ovl (X i) u = ovl (E i) u)
    (neg : ∀ c : ι → ℝ, ∑ i ∈ s, ∑ j ∈ s, c i * ovl (E i) (X j) * c j ≤ -∑ i ∈ s, c i^2) {u} (hu : Trial u) : 0 ≤ form₁ v0 u u - EN * ovl u u + ∑ i ∈ s, ovl (E i) u^2 := by
  classical
  let F : Option s → Space → ℝ := fun o => o.elim u fun i => X i
  have tF (o) : Trial (F o) := by cases o; /-> ⊢ Trial (F none) -/ exacts [hu, (h _ (Subtype.prop _)).1]
  obtain ⟨c, hc, o, ho⟩ := (Fintype.not_linearIndependent_iff (R := ℝ) (v := fun o (m : shellsBelow 18) => ∫ x, F o x * oscillatorState (fun _ => 2*a0) 0 m x)).1 fun li => by
    --> li : LinearIndependent ℝ fun o m => ∫ (x : Space), F o x * oscillatorState (fun x => 2 * a0) 0 (↑m) x
    --> ⊢ False
    have := li.fintype_card_le_finrank
    --> this : Fintype.card (Option ↥s) ≤ Module.finrank ℝ (↥(shellsBelow 18) → ℝ)
    simp only [Fintype.card_option, Fintype.card_coe, Module.finrank_fintype_fun_eq_card] at this; /-> this : #s + 1 ≤ #(shellsBelow 18) -/ omega
  --> c : Option ↥s → ℝ
  --> hc : (∑ i, c i • fun m => ∫ (x : Space), F i x * oscillatorState (fun x => 2 * a0) 0 (↑m) x) = 0
  --> o : Option ↥s;  ho : c o ≠ 0
  have sh := oscillator_shells (a := 2*a0) (by positivity) 0 18 (f := fun x => ∑ o, c o * F o x) (by clear_value F; /-> ⊢ Trial fun x => ∑ o, c o * F o x -/ fun_prop)
  --> sh : (2 * a0 * (↑18 + 3 / 2) * ∫ (x : Space), (∑ o, c o * F o x) ^ 2) - ∑ m ∈ shellsBelow 18, 2 * a0 * (↑18 - ↑(m 0) - ↑(m 1) - ↑(m 2)) * (∫ (x : Space), oscillatorState (fun x => 2 * a0) 0 m x * ∑ o, c o * F o x) ^ 2 ≤ form₁ (fun x => (2 * a0) ^ 2 / 2 * ‖x - 0‖ ^ 2) (fun x => ∑ o, c o * F o x) fun x => ∑ o, c o * F o x
  rw [sum_eq_zero (s := shellsBelow 18) fun m hm => by
    --> m : Fin 3 → ℕ;  hm : m ∈ shellsBelow 18
    --> ⊢ 2 * a0 * (↑18 - ↑(m 0) - ↑(m 1) - ↑(m 2)) * (∫ (x : Space), oscillatorState (fun x => 2 * a0) 0 m x * ∑ o, c o * F o x) ^ 2 = 0
    have := congrFun hc ⟨m, hm⟩
    --> this : (∑ i, c i • fun m => ∫ (x : Space), F i x * oscillatorState (fun x => 2 * a0) 0 (↑m) x) ⟨m, hm⟩ = 0 ⟨m, hm⟩
    simp only [Finset.sum_apply, Pi.smul_apply, smul_eq_mul, Pi.zero_apply] at this
    --> this : ∑ x, c x * ∫ (x_1 : Space), F x x_1 * oscillatorState (fun x => 2 * a0) 0 m x_1 = 0
    simp only [mul_comm (oscillatorState _ _ _ _)]
    --> ⊢ … * (∫ (x : Space), (∑ o, c o * F o x) * …) ^ 2 = 0
    rw [ilin _ _ _ _ fun o => ((tF o).rapid.mul_slow (trial_oscillatorState (fun _ => by positivity) _ _).rapid.slow).integrable, this]; simp] at sh
  --> sh : (2 * a0 * (↑18 + 3 / 2) * ∫ (x : Space), (∑ o, c o * F o x) ^ 2) - 0 ≤ form₁ (fun x => (2 * a0) ^ 2 / 2 * ‖x - 0‖ ^ 2) (fun x => ∑ o, c o * F o x) fun x => ∑ o, c o * F o x
  have q : 0 ≤ ∑ o, ∑ p, c o * (form₁ v0 (F o) (F p) - EN * ovl (F o) (F p)) * c p := by
    simp only [sub_zero, ← v0.eq_1, Nat.cast_ofNat] at sh
    --> sh : 2 * a0 * (18 + 3 / 2) * … ≤ form₁ (fun x => v0 x) (fun x => ∑ o, c o * F o x) fun x => ∑ o, c o * F o x
    simp only [sq] at sh
    --> sh : 2 * a0 * (18 + 3 / 2) * ∫ (x : Space), (∑ o, c o * F o x) * ∑ o, c o * F o x ≤ …
    rw [form₁_sum_sum wv0 _ _ _ _ (fun o _ => tF o) (fun o _ => tF o), integral_sum_mul_sum _ _ _ _ fun o _ p _ => ((tF o).rapid.mul_slow (tF p).rapid.slow).integrable, ← sub_nonneg] at sh
    --> sh : 0 ≤ ∑ i, ∑ j, c i * form₁ v0 (F i) (F j) * c j - 2 * a0 * (18 + 3 / 2) * ∑ i, ∑ j, (c i * ∫ (x : Space), F i x * F j x) * c j
    refine sh.trans_eq ?_; simp only [mul_sum, ← sum_sub_distrib, EN, ovl]; scs; push_cast; /-> x✝² : x✝³ ∈ univ;  x✝ : x✝¹ ∈ univ  ⊢ c x✝³ * form₁ v0 (F x✝³) (F x✝¹) * c x✝¹ - 2 * a0 * (18 + 3 / 2) * ((c x✝³ * ∫ (x : Space), F x✝³ x * F x✝¹ x) * c x✝¹) = c x✝³ * (form₁ v0 (F x✝³) (F x✝¹) - 2 * a0 * (18 + 3 / 2) * ∫ (y : Space), F x✝³ y * F x✝¹ y) * c x✝¹ -/ ring
  have e1 (i : s) (o) : form₁ v0 (F (some i)) (F o) - EN * ovl (F (some i)) (F o) = ovl (E i) (F o) := (h i i.2).2 _ (tF o)
  have e2 (i : s) : form₁ v0 (F none) (F (some i)) - EN * ovl (F none) (F (some i)) = ovl (E i) u := by rw [form₁_comm, ovc, e1]; /-> ⊢ ovl (E ↑i) (F none) = ovl (E ↑i) u -/ rfl
  simp only [Fintype.sum_option, e1, e2, sum_add_distrib] at q
  --> q : 0 ≤ c none * (form₁ v0 (F none) (F none) - EN * ovl (F none) (F none)) * c none + ∑ x, c (some x) * ovl (E ↑x) (F none) * c none + (∑ x, c none * ovl (E ↑x) u * c (some x) + ∑ x, ∑ x_1, c (some x) * ovl (E ↑x) (F (some x_1)) * c (some x_1))
  simp only [F, Option.elim] at q
  --> q : 0 ≤ c none * (form₁ v0 u u - EN * ovl u u) * c none + ∑ x, c (some x) * ovl (E ↑x) u * c none + (… + ∑ x, ∑ x_1, c (some x) * ovl (E ↑x) (X ↑x_1) * c (some x_1))
  have n := neg fun i => if h : i ∈ s then c (some ⟨i,h⟩) else 0
  --> n : (∑ i ∈ s, ∑ j ∈ s, (if h : i ∈ s then c (some ⟨i, h⟩) else 0) * ovl (E i) (X j) * if h : j ∈ s then c (some ⟨j, h⟩) else 0) ≤ -∑ i ∈ s, (if h : i ∈ s then c (some ⟨i, h⟩) else 0) ^ 2
  simp only [← sum_coe_sort s, coe_mem, dite_true, Subtype.coe_eta] at n ⊢
  --> n : ∑ x, ∑ x_1, c (some x) * ovl (E ↑x) (X ↑x_1) * c (some x_1) ≤ -∑ x, c (some x) ^ 2
  --> ⊢ 0 ≤ form₁ v0 u u - EN * ovl u u + ∑ i, ovl (E ↑i) u ^ 2
  have e : ∑ i : s, (c (some i) - c none * ovl (E i) u)^2 = ∑ i : s, c (some i)^2 - ∑ i : s, c none * ovl (E i) u * c (some i) - ∑ i : s, c (some i) * ovl (E i) u * c none + c none^2 * ∑ i : s, ovl (E i) u^2 := by
    simp only [mul_sum, ← sum_sub_distrib, ← sum_add_distrib]; scs; /-> x✝¹ : ↥s;  x✝ : x✝¹ ∈ univ  ⊢ (c (some x✝¹) - c none * ovl (E ↑x✝¹) u) ^ 2 = c (some x✝¹) ^ 2 - c none * ovl (E ↑x✝¹) u * c (some x✝¹) - c (some x✝¹) * ovl (E ↑x✝¹) u * c none + c none ^ 2 * ovl (E ↑x✝¹) u ^ 2 -/ ring
  have k : ∑ i : s, (c (some i) - c none * ovl (E i) u)^2 ≤ c none^2 * (form₁ v0 u u - EN * ovl u u + ∑ i : s, ovl (E i) u^2) := by linarith only [e, n, q]
  by_cases z : c none = 0
  --> z : c none = 0
  · obtain _ | i := o; /-> ho : c none ≠ 0 -/ exact (ho z).elim
    --> i : ↥s;  ho : c (some i) ≠ 0
    simpa [z, ho] using (single_le_sum (fun _ _ => sq_nonneg _) (mem_univ i)).trans k
  --> z : ¬c none = 0
  · exact nonneg_of_mul_nonneg_right ((sum_nonneg fun _ _ => sq_nonneg _).trans k) (by positivity)
def AA : Finset ((_ : ℕ) × ℕ) := (range 18).sigma fun l => range (2*l+1)
lemma mAA {α} : α ∈ AA ↔ α.1 < 18 ∧ α.2 < 2*α.1+1 := by simp only [AA, mem_sigma, mem_range]
attribute [local irreducible] AA
lemma seq (α β : (_ : ℕ) × ℕ) : α.1 = β.1 ∧ α.2 = β.2 ↔ α = β := by cases α; cases β; /-> fst✝¹ snd✝¹ fst✝ snd✝ : ℕ  ⊢ ⟨fst✝¹, snd✝¹⟩.fst = ⟨fst✝, snd✝⟩.fst ∧ ⟨fst✝¹, snd✝¹⟩.snd = ⟨fst✝, snd✝⟩.snd ↔ ⟨fst✝¹, snd✝¹⟩ = ⟨fst✝, snd✝⟩ -/ simp
lemma blocks {n : ((_ : ℕ) × ℕ) → Finset ℕ} (G : ℕ → ℕ → ℕ → ℝ) (c : (_ : (_ : ℕ) × ℕ) × ℕ → ℝ) : ∑ p ∈ AA.sigma n, ∑ q ∈ AA.sigma n, c p * (if p.1.1 = q.1.1 ∧ p.1.2 = q.1.2 then G p.1.1 p.2 q.2 else 0) * c q = ∑ α ∈ AA, ∑ a ∈ n α, ∑ b ∈ n α, c ⟨α,a⟩ * G α.1 a b * c ⟨α,b⟩ := by
  simp only [sum_sigma, seq]; sc α h; sc a _; rw [sum_eq_single_of_mem α h fun β _ e => by simp [e.symm]]; /-> α : (_ : ℕ) × ℕ;  h : α ∈ AA;  a : ℕ;  x✝ : a ∈ n α  ⊢ ∑ x ∈ n α, (c ⟨α, a⟩ * if α = α then G α.fst a x else 0) * c ⟨α, x⟩ = … -/ simp
lemma bes {n m : ℕ} {L G : ℕ → ℕ → ℝ} (h : psd m fun s t => (if s = t then 1 else 0) - ∑ a ∈ range n, ∑ b ∈ range n, L a s * G a b * L b t) (x : ℕ → ℝ) :
    quad n G (fun a => ∑ t ∈ range m, x t * L a t) ≤ ∑ t ∈ range m, x t^2 := by
  rw [quad_conj]; refine (quad_le h x).trans ?_; rw [quad_diagonal]; /-> ⊢ ∑ i ∈ range m, 1 * x i ^ 2 ≤ ∑ t ∈ range m, x t ^ 2 -/ simp
lemma bes2 {ι} (s : Finset ι) (m : ℕ) (L : ι → ℕ → ℝ) (u : ι → ℝ) : ∑ a ∈ s, (∑ t ∈ range m, (∑ b ∈ s, L b t * u b) * L a t) * u a = ∑ t ∈ range m, (∑ b ∈ s, L b t * u b)^2 := by
  simp only [sum_mul (range m)]; rw [sum_comm]; /-> ⊢ ∑ y ∈ range m, ∑ x ∈ s, (∑ b ∈ s, L b y * u b) * L x y * u x = ∑ t ∈ range m, (∑ b ∈ s, L b t * u b) ^ 2 -/ simp only [mul_assoc, ← mul_sum, sq]
lemma sS (ha : 0 < a0) : Slow fun x : Space => SS ‖x‖ := by
  have := sfr ha (t := 0) (by omega)
  --> this : ∀ (J n : ℕ), Slow fun x => fr 0 J n ‖x‖
  exact ((Slow.const _).add ((Slow.const _).mul (sfr ha (by omega) _ _))).sub (Slow.sum _ fun J _ => (Slow.sum _ fun n _ => (Slow.const _).mul ((this J n).mul (this J n))).mul (Slow.const _))
def Gy (g : (Space → ℝ) → (Space → ℝ) → ℝ) := ∑ α ∈ AA, ∑ a ∈ range ns, ((∑ b ∈ range ns, (if sl a = α.1 ∧ sl b = α.1 then y1 a b else 0) * g (Ff α.1 α.2 a) (Ff α.1 α.2 b)) + (if sl a = α.1 then -2 else 0) * g (Ff α.1 α.2 a) (Ff α.1 α.2 (ns+a)))
variable (H : Rad.Facts) (K : One.Facts)
include H K
lemma one1 {u} (hu : Trial u) : EN * ovl u u ≤ form₁ v0 u u + ∑ α ∈ AA, ∑ k ∈ range 9, ovl (Ef α.1 α.2 k) u^2 := by
  have ha := H.1.1
  --> ha : 0 < a0
  have := count ha (AA.sigma fun α => range ((19-α.1)/2)) (by have := sum_shellsBelow 18 (fun _ => 1); simp only [sum_const, card_range, nsmul_eq_mul, mul_one] at this; have this : (shellsBelow 18).card = ∑ i ∈ range 18, ∑ j ∈ range (18-i), (18-i-j) := Nat.cast_injective (R := ℝ) (by rw [this]; simp only [Nat.cast_sum]); rw [this, card_sigma, AA, sum_sigma]; simp only [card_range]; decide) (fun p => Xf p.1.1 p.1.2 p.2) (fun p => Ef p.1.1 p.1.2 p.2)
    (fun p hp => have h := mAA.1 (mem_sigma.1 hp).1; fX ha h.1 h.2 _) (fun c => by
      --> c : (_ : (_ : ℕ) × ℕ) × ℕ → ℝ
      --> ⊢ ∑ i ∈ AA.sigma fun α => range ((19 - α.fst) / 2), ∑ j ∈ AA.sigma fun α => range ((19 - α.fst) / 2), c i * ovl (Ef i.fst.fst i.fst.snd i.snd) (Xf j.fst.fst j.fst.snd j.snd) * c j ≤ -∑ i ∈ AA.sigma fun α => range ((19 - α.fst) / 2), c i ^ 2
      refine le_of_eq_of_le (Eq.trans ?_ (blocks (n := fun α => range ((19-α.1)/2)) (fun l a b => ∑ i ∈ range 60, ∑ j ∈ range 60, Ec l a i * mom (i+j+2) 2 * Xc l b j) c)) ?_
      --> ⊢ … = ∑ p ∈ …, ∑ q ∈ AA.sigma fun α => range ((19 - α.fst) / 2), (c p * if p.fst.fst = q.fst.fst ∧ p.fst.snd = q.fst.snd then ∑ i ∈ range 60, ∑ j ∈ range 60, Ec p.fst.fst p.snd i * mom (i + j + 2) 2 * Xc p.fst.fst q.snd j else 0) * c q
      · sc p hp; sc q _; rw [Ef, Xf, ovRY ha _ _ _ (mAA.1 (mem_sigma.1 hp).1).2]; split_ifs with h; rw [h.1]; /-> p : (_ : (_ : ℕ) × ℕ) × ℕ;  hp : p ∈ AA.sigma fun α => range ((19 - α.fst) / 2);  q : (_ : (_ : ℕ) × ℕ) × ℕ;  x✝ : q ∈ AA.sigma fun α => range ((19 - α.fst) / 2);  h : ¬(p.fst.fst = q.fst.fst ∧ p.fst.snd = q.fst.snd)  ⊢ c p * 0 * c q = c p * 0 * c q -/ rfl
      --> ⊢ ∑ α ∈ AA, ∑ a ∈ range ((19 - α.fst) / 2), ∑ b ∈ range ((19 - α.fst) / 2), (c ⟨α, a⟩ * ∑ i ∈ range 60, ∑ j ∈ range 60, Ec α.fst a i * mom (i + j + 2) 2 * Xc α.fst b j) * c ⟨α, b⟩ ≤ …
      · rw [sum_sigma, ← sum_neg_distrib]; refine sum_le_sum fun α h => ?_
        --> α : (_ : ℕ) × ℕ;  h : α ∈ AA  ⊢ … ≤ -∑ s ∈ range ((19 - α.fst) / 2), c ⟨α, s⟩ ^ 2
        have := quad_le (K.2.2.1 α.1 (mAA.1 h).1) fun a => c ⟨α,a⟩
        --> this : (quad ((19 - α.fst) / 2) (fun i j => if i = j then 1 else 0) fun a => c ⟨α, a⟩) ≤ quad ((19 - α.fst) / 2) (fun i j => -∑ i_1 ∈ range 60, ∑ j_1 ∈ range 60, Ec α.fst i i_1 * mom (i_1 + j_1 + 2) 2 * Xc α.fst j j_1) fun a => c ⟨α, a⟩
        rw [quad_diagonal, quad_neg] at this; simp only [one_mul] at this; exact le_neg.1 this) hu
  --> this : 0 ≤ form₁ v0 u u - EN * ovl u u + ∑ i ∈ AA.sigma fun α => range ((19 - α.fst) / 2), ovl (Ef i.fst.fst i.fst.snd i.snd) u ^ 2
  rw [sum_sigma] at this
  --> this : 0 ≤ form₁ v0 u u - EN * ovl u u + ∑ a ∈ AA, ∑ s ∈ range ((19 - a.fst) / 2), ovl (Ef ⟨a, s⟩.fst.fst ⟨a, s⟩.fst.snd ⟨a, s⟩.snd) u ^ 2
  linarith [sum_le_sum (s := AA) fun α _ => sum_le_sum_of_subset_of_nonneg (f := fun k => ovl (Ef α.1 α.2 k) u^2) (range_mono (show (19-α.1)/2 ≤ 9 by omega)) fun _ _ _ => sq_nonneg _]
lemma one2 {u} (hu : Rapid u) : ∑ α ∈ AA, ∑ t ∈ range nF, (∑ a ∈ range nF, L1 α.1 a t * ovl (Ff α.1 α.2 a) u)^2 ≤ ∫ x, SS ‖x‖ * u x^2 := by
  have ha := H.1.1
  --> ha : 0 < a0
  have sw := sfr ha (t := 2) (by omega) 0 1
  --> sw : Slow fun x => fr 2 0 1 ‖x‖
  obtain ⟨c, hc⟩ : ∃ c : (_ : (_ : ℕ) × ℕ) × ℕ → ℝ, ∀ p, c p = ∑ t ∈ range nF, (∑ a ∈ range nF, L1 p.1.1 a t * ovl (Ff p.1.1 p.1.2 a) u) * L1 p.1.1 p.2 t := ⟨_, fun _ => rfl⟩
  --> c : (_ : (_ : ℕ) × ℕ) × ℕ → ℝ
  --> hc : ∀ (p : (_ : (_ : ℕ) × ℕ) × ℕ), c p = ∑ t ∈ range nF, (∑ a ∈ range nF, L1 p.fst.fst a t * ovl (Ff p.fst.fst p.fst.snd a) u) * L1 p.fst.fst p.snd t
  have rf := Rapid.sum (AA.sigma fun _ => range nF) fun p _ => (rF ha p.1.1 p.1.2 p.2).const_mul (c p)
  --> rf : Rapid fun x => ∑ i ∈ AA.sigma fun x => range nF, c i * Ff i.fst.fst i.fst.snd i.snd x
  have h := inn (ae_of_all _ fun x : Space => onept H (norm_nonneg x)) ((hu.pow 2).slow_mul (sS ha)).integrable ((rf.pow 2).slow_mul sw).integrable (rf.mul_slow hu.slow).integrable
  --> h : 2 * ∫ (x : Space), (∑ i ∈ AA.sigma fun x => range nF, c i * Ff i.fst.fst i.fst.snd i.snd x) * u x ≤ (∫ (x : Space), SS ‖x‖ * u x ^ 2) + ∫ (x : Space), fr 2 0 1 ‖x‖ * (∑ i ∈ AA.sigma fun x => range nF, c i * Ff i.fst.fst i.fst.snd i.snd x) ^ 2
  have i3 (l i a k j b) := (((rF ha l i a).mul_slow (rF ha k j b).slow).slow_mul sw).integrable
  --> i3 : ∀ (l i a k j b : ℕ), Integrable (fun x => fr 2 0 1 ‖x‖ * (Ff l i a x * Ff k j b x)) volume
  rw [ilin _ _ _ _ fun p => ((rF ha _ _ _).mul_slow hu.slow).integrable, isq _ _ _ _ fun _ _ => i3 _ _ _ _ _ _, sum_sigma] at h
  --> h : 2 * ∑ a ∈ AA, ∑ s ∈ range nF, c ⟨a, s⟩ * ∫ (x : Space), Ff ⟨a, s⟩.fst.fst ⟨a, s⟩.fst.snd ⟨a, s⟩.snd x * u x ≤ (∫ (x : Space), SS ‖x‖ * u x ^ 2) + ∑ i ∈ AA.sigma fun x => range nF, ∑ j ∈ AA.sigma fun x => range nF, (c i * ∫ (x : Space), fr 2 0 1 ‖x‖ * (Ff i.fst.fst i.fst.snd i.snd x * Ff j.fst.fst j.fst.snd j.snd x)) * c j
  have key {a b x y r : ℝ} (h : 2*a ≤ r+b) (e : a = x) (k : b = y) (l : y ≤ x) : x ≤ r := by linarith
  refine key h ?_ (Eq.trans ?_ (blocks (n := fun _ => range nF) G1 c)) (sum_le_sum fun α h => by simp only [hc]; /-> α : (_ : ℕ) × ℕ;  h : α ∈ AA  ⊢ ∑ x ∈ range nF, ∑ x_1 ∈ range nF, (∑ x_2 ∈ range nF, (∑ x ∈ range nF, L1 α.fst x x_2 * ovl (Ff α.fst α.snd x) u) * L1 α.fst x x_2) * G1 α.fst x x_1 * ∑ x ∈ range nF, (∑ x_2 ∈ range nF, L1 α.fst x_2 x * ovl (Ff α.fst α.snd x_2) u) * L1 α.fst x_1 x ≤ … -/ exact bes (K.2.2.2.1 α.1 (mAA.1 h).1) fun t => ∑ a ∈ range nF, L1 α.1 a t * ovl (Ff α.1 α.2 a) u)
  --> ⊢ ∑ a ∈ AA, ∑ s ∈ range nF, c ⟨a, s⟩ * ∫ (x : Space), Ff ⟨a, s⟩.fst.fst ⟨a, s⟩.fst.snd ⟨a, s⟩.snd x * u x = …
  · sc α _; simp only [hc]; /-> α : (_ : ℕ) × ℕ;  x✝ : α ∈ AA  ⊢ ∑ x ∈ range nF, (∑ x_1 ∈ range nF, (∑ x ∈ range nF, L1 α.fst x x_1 * ovl (Ff α.fst α.snd x) u) * L1 α.fst x x_1) * ∫ (x_1 : Space), Ff α.fst α.snd x x_1 * u x_1 = … -/ exact bes2 (range nF) nF (L1 α.1) fun a => ovl (Ff α.1 α.2 a) u
  --> ⊢ ∑ i ∈ AA.sigma fun x => range nF, ∑ j ∈ AA.sigma fun x => range nF, (c i * ∫ (x : Space), fr 2 0 1 ‖x‖ * (Ff i.fst.fst i.fst.snd i.snd x * Ff j.fst.fst j.fst.snd j.snd x)) * c j = ∑ p ∈ AA.sigma fun x => range nF, ∑ q ∈ AA.sigma fun x => range nF, (c p * if p.fst.fst = q.fst.fst ∧ p.fst.snd = q.fst.snd then G1 p.fst.fst p.snd q.snd else 0) * c q
  sc p hp; sc q _; refine congrArg (c p * · * c q) ?_
  --> p : (_ : (_ : ℕ) × ℕ) × ℕ;  hp : p ∈ AA.sigma fun x => range nF;  q : (_ : (_ : ℕ) × ℕ) × ℕ
  --> x✝ : q ∈ AA.sigma fun x => range nF
  --> ⊢ ∫ (x : Space), fr 2 0 1 ‖x‖ * (Ff p.fst.fst p.fst.snd p.snd x * Ff q.fst.fst q.fst.snd q.snd x) = …
  rw [sep (fun r => fr 2 0 1 r*(Rf p.1.1 p.2 r*Rf q.1.1 q.2 r)) (fun x => Y p.1.1 p.1.2 x*Y q.1.1 q.1.2 x) (i3 _ _ _ _ _ _) (fun x => by simp only [Ff, RY, Yn]; ring), Yo (mAA.1 (mem_sigma.1 hp).1).2]
  --> ⊢ ((∫ (r : ℝ) in Set.Ioi 0, r ^ 2 * (fr 2 0 1 r * (Rf p.fst.fst p.snd r * Rf q.fst.fst q.snd r))) * if … then 1 else 0) = if p.fst.fst = q.fst.fst ∧ p.fst.snd = q.fst.snd then G1 p.fst.fst p.snd q.snd else 0
  split_ifs with e
  --> e : p.fst.fst = q.fst.fst ∧ p.fst.snd = q.fst.snd  ⊢ … * 1 = G1 p.fst.fst p.snd q.snd
  · rw [mul_one, ← e.1]; /-> ⊢ ∫ (r : ℝ) in Set.Ioi 0, r ^ 2 * (fr 2 0 1 r * (Rf p.fst.fst p.snd r * Rf p.fst.fst q.snd r)) = G1 p.fst.fst p.snd q.snd -/ exact gram (Tme ha (t := 1) (e := Fe p.2+Fe q.2) (add_pos (Fep _) (Fep _)) (by omega) 0 1) (by push_cast; ring) _ _ _
  --> e : ¬(p.fst.fst = q.fst.fst ∧ p.fst.snd = q.fst.snd)
  --> ⊢ (∫ (r : ℝ) in Set.Ioi 0, r ^ 2 * (fr 2 0 1 r * (Rf p.fst.fst p.snd r * Rf q.fst.fst q.snd r))) * 0 = 0
  · simp
lemma one3 {u} (hu : Trial u) : EN * ovl u u ≤ form₁ v0 u u + (∫ x, SS ‖x‖ * u x^2) + Gy fun f g => ovl f u * ovl g u := by
  suffices 0 ≤ (Gy fun f g => ovl f u * ovl g u) - ∑ α ∈ AA, ∑ k ∈ range 9, ovl (Ef α.1 α.2 k) u^2 + ∑ α ∈ AA, ∑ t ∈ range nF, (∑ a ∈ range nF, L1 α.1 a t * ovl (Ff α.1 α.2 a) u)^2 by linarith [one1 H K hu, one2 H K hu.rapid]
  rw [Gy, ← sum_sub_distrib, ← sum_add_distrib]; refine sum_nonneg fun α h => ?_
  --> α : (_ : ℕ) × ℕ;  h : α ∈ AA
  --> ⊢ 0 ≤ ∑ a ∈ range ns, (∑ b ∈ range ns, (if sl a = α.fst ∧ sl b = α.fst then y1 a b else 0) * (ovl (Ff α.fst α.snd a) u * ovl (Ff α.fst α.snd b) u) + (if sl a = α.fst then -2 else 0) * (ovl (Ff α.fst α.snd a) u * ovl (Ff α.fst α.snd (ns + a)) u)) - … + …
  have e (k) : Ef α.1 α.2 k = Ff α.1 α.2 (ns+ns+k) := by
    unfold Ef Ff Rf Fc Fe; /-> ⊢ RY (PG 60 (Ec α.fst k) a0) α.fst α.snd = RY (PG 60 (fun i => if ns + ns + k < ns then ∑ j ∈ range 18, if i = j then oc (ns + ns + k) j else 0 else if ns + ns + k < ns + ns then ∑ x ∈ range 40, ∑ y ∈ range 18, if i = x + y then g2 (ns + ns + k - ns) x y else 0 else Ec α.fst (ns + ns + k - (ns + ns)) i) (↑(if ns + ns + k < ns then 1 else if ns + ns + k < ns + ns then 2 else 1) * a0)) α.fst α.snd -/ simp [show ¬ ns+ns+k < ns by omega]
  simp only [e]
  --> ⊢ 0 ≤ … - ∑ x ∈ range 9, ovl (Ff α.fst α.snd (ns + ns + x)) u ^ 2 + …
  obtain ⟨x, hx⟩ : ∃ x : ℕ → ℝ, ∀ a, ovl (Ff α.1 α.2 a) u = x a := ⟨_, fun _ => rfl⟩
  refine (K.2.2.2.2.1 α.1 (mAA.1 h).1 x).trans_eq ?_
  --> ⊢ ∑ i ∈ range nF, ∑ j ∈ range nF, x i * (fun a b => Y1 α.fst a b + ∑ t ∈ range nF, L1 α.fst a t * L1 α.fst b t) i j * x j = …
  simp only [hx, mul_add, add_mul, sum_add_distrib]; congr 1
  --> ⊢ ∑ x_1 ∈ range nF, ∑ x_2 ∈ range nF, x x_1 * Y1 α.fst x_1 x_2 * x x_2 = ∑ x_1 ∈ range ns, ∑ x_2 ∈ range ns, (if sl x_1 = α.fst ∧ sl x_2 = α.fst then y1 x_1 x_2 else 0) * (x x_1 * x x_2) + ∑ x_1 ∈ range ns, (if sl x_1 = α.fst then -2 else 0) * (x x_1 * x (ns + x_1)) - ∑ x_1 ∈ range 9, x (ns + ns + x_1) ^ 2
  · simp +contextual only [nF, sum_range_add, Y1, show ∀ k, ¬ ns+k < ns by omega, show ∀ k, ¬ ns+ns+k < ns by omega, if_false, sub_eq_add_neg, ← sum_neg_distrib]
    congr 1
    · rw [← sum_add_distrib, ← sum_add_distrib]; sc a ha; have ha := mem_range.1 ha
      --> a : ℕ;  ha✝ : a ∈ range ns;  ha : a < ns  ⊢ (long)
      simp only [ha, if_true, show ¬ ns+ns ≤ ns+a by omega, show ∀ k, ns+ns+k ≠ ns+a by omega, if_false, mul_zero, zero_mul, sum_const_zero, add_zero]; congr 1
      --> ⊢ ∑ x_1 ∈ range ns, (x a * if x_1 < ns then if sl a = α.fst ∧ sl x_1 = α.fst then y1 a x_1 else 0 else if x_1 = ns + a then if sl a = α.fst then -2 else 0 else 0) * x x_1 = ∑ x_1 ∈ range ns, (if sl a = α.fst ∧ sl x_1 = α.fst then y1 a x_1 else 0) * (x a * x x_1)
      · sc b hb; rw [if_pos (mem_range.1 hb)]; /-> b : ℕ;  hb : b ∈ range ns  ⊢ (x a * if sl a = α.fst ∧ sl b = α.fst then y1 a b else 0) * x b = (if sl a = α.fst ∧ sl b = α.fst then y1 a b else 0) * (x a * x b) -/ ring
      --> ⊢ ∑ x_1 ∈ range ns, (x a * if ns + x_1 = ns + a then if sl a = α.fst then -2 else 0 else 0) * x (ns + x_1) = (if sl a = α.fst then -2 else 0) * (x a * x (ns + a))
      · rw [sum_eq_single_of_mem a (mem_range.2 ha) fun b _ e => by simp [e], if_pos rfl]; /-> ⊢ (x a * if sl a = α.fst then -2 else 0) * x (ns + a) = (if sl a = α.fst then -2 else 0) * (x a * x (ns + a)) -/ ring
    · sc k hk; have hk := mem_range.1 hk; simp [add_assoc, hk, sq]
  --> ⊢ ∑ x_1 ∈ range nF, ∑ x_2 ∈ range nF, (x x_1 * ∑ t ∈ range nF, L1 α.fst x_1 t * L1 α.fst x_2 t) * x x_2 = ∑ x_1 ∈ range nF, (∑ x_2 ∈ range nF, L1 α.fst x_2 x_1 * x x_2) ^ 2
  · simp only [sq, sum_mul_sum]; simp only [mul_sum, sum_mul]; rw [comm3]; scs; /-> x✝⁵ : ℕ;  x✝⁴ : x✝⁵ ∈ range nF;  x✝³ : ℕ;  x✝² : x✝³ ∈ range nF;  x✝¹ : ℕ;  x✝ : x✝¹ ∈ range nF  ⊢ x x✝³ * (L1 α.fst x✝³ x✝⁵ * L1 α.fst x✝¹ x✝⁵) * x x✝¹ = L1 α.fst x✝³ x✝⁵ * x x✝³ * (L1 α.fst x✝¹ x✝⁵ * x x✝¹) -/ ring
theorem one {ψ : Config 12 → ℝ} (hψ : Test ψ) (hP : Pauli 6 ψ) (hn : ∫ x, ψ x^2 = 1) :
    12*EN ≤ ∑ i, ((∫ x, gradSqOf i ψ x)/2 + (∫ x, v0 (x i) * ψ x^2) + ∫ x, SS ‖x i‖ * ψ x^2) + Gy (ga (Fock.embed 6 ψ)) := by
  have ha := H.1.1
  --> ha : 0 < a0
  have r := hψ.trial.rapid
  --> r : Rapid ψ
  have k (i : Fin 12) : EN ≤ (∫ x, gradSqOf i ψ x)/2 + (∫ x, v0 (x i) * ψ x^2) + (∫ x, SS ‖x i‖ * ψ x^2) + Gy ((Slice.one i).rdm ψ) := by
    have o (l j a b c) := ((Slice.one i).lifts_overlaps r (rF ha l j a).weight (rF ha l j b).weight).const_mul c
    --> o : ∀ (l j a b : ℕ) (c : ℝ), (Slice.one i).Lifts ψ (fun u => c * ((∫ (y : Space), Ff l j a y * u y) * ∫ (y : Space), Ff l j b y * u y)) (c * (Slice.one i).rdm ψ (Ff l j a) (Ff l j b))
    have g : (Slice.one i).Lifts ψ (fun u => Gy fun f g => ovl f u * ovl g u) (Gy ((Slice.one i).rdm ψ)) :=
      Slice.Lifts.sum _ fun α _ => Slice.Lifts.sum _ fun a _ => (Slice.Lifts.sum _ fun b _ => o _ _ _ _ _).add (o _ _ _ _ _)
    have := (((Slice.one i).lifts_sq r).const_mul EN).le (((((lifts_gradSq hψ i (Weight.const 1)).div_const 2).add ((Slice.one i).lifts_mean r wv0)).add ((Slice.one i).lifts_mean r (sS ha).weight)).add g) fun x => by
      --> x : Config 12
      --> ⊢ EN * ∫ (y : Space), (fun y => ψ ((Slice.one i).put x y)) y ^ 2 ≤ (((∫ (y : Space), 1 * gradSq (fun y => ψ ((Slice.one i).put x y)) y) / 2 + ∫ (y : Space), v0 y * (fun y => ψ ((Slice.one i).put x y)) y ^ 2) + ∫ (y : Space), SS ‖y‖ * (fun y => ψ ((Slice.one i).put x y)) y ^ 2) + Gy fun f g => (ovl f fun y => ψ ((Slice.one i).put x y)) * ovl g fun y => ψ ((Slice.one i).put x y)
      have t := ((Slice.one i).test hψ x).trial
      --> t : Trial fun y => ψ ((Slice.one i).put x y)
      have := one3 H K t
      --> this : (EN * ovl (fun y => ψ ((Slice.one i).put x y)) fun y => ψ ((Slice.one i).put x y)) ≤ ((form₁ v0 (fun y => ψ ((Slice.one i).put x y)) fun y => ψ ((Slice.one i).put x y)) + ∫ (x_1 : Space), SS ‖x_1‖ * ψ ((Slice.one i).put x x_1) ^ 2) + Gy fun f g => (ovl f fun y => ψ ((Slice.one i).put x y)) * ovl g fun y => ψ ((Slice.one i).put x y)
      rw [form₁_self wv0 t] at this
      --> this : … ≤ (((∫ (x_1 : Space), gradSq … x_1) / 2 + ∫ (x_1 : Space), v0 x_1 * ψ ((Slice.one i).put x x_1) ^ 2) + …) + …
      simpa only [one_mul, ovl, sq] using this
    --> this : EN * ∫ (x : Config 12), ψ x ^ 2 ≤ (((∫ (x : Config 12), 1 * gradSqOf i ψ x) / 2 + ∫ (x : Config 12), v0 ((Slice.one i).get x) * ψ x ^ 2) + ∫ (x : Config 12), SS ‖(Slice.one i).get x‖ * ψ x ^ 2) + Gy ((Slice.one i).rdm ψ)
    simp only [hn, mul_one, one_mul] at this; /-> this : EN ≤ (((∫ (x : Config 12), gradSqOf i ψ x) / 2 + …) + …) + Gy ((Slice.one i).rdm ψ) -/ exact this
  have e : Gy (ga (Fock.embed 6 ψ)) = ∑ i : Fin 12, Gy ((Slice.one i).rdm ψ) := by
    have e (i : Fin 12) (f g) : (Slice.one i).rdm ψ f g = rdm₁ ψ i f g := by simp
    simp only [Gy, e, ga_e hP r (rF ha _ _ _) (rF ha _ _ _), mul_sum, sum_add_distrib]; congr 1
    --> ⊢ ∑ x ∈ AA, ∑ x_1 ∈ range ns, ∑ x_2 ∈ range ns, ∑ i, (if sl x_1 = x.fst ∧ sl x_2 = x.fst then y1 x_1 x_2 else 0) * rdm₁ ψ i (Ff x.fst x.snd x_1) (Ff x.fst x.snd x_2) = ∑ x, ∑ x_1 ∈ AA, ∑ x_2 ∈ range ns, ∑ x_3 ∈ range ns, (if sl x_2 = x_1.fst ∧ sl x_3 = x_1.fst then y1 x_2 x_3 else 0) * rdm₁ ψ x (Ff x_1.fst x_1.snd x_2) (Ff x_1.fst x_1.snd x_3)
    · conv_rhs => rw [sum_comm]
      --> ⊢ … = ∑ y ∈ AA, ∑ x, ∑ x_1 ∈ range ns, ∑ x_2 ∈ range ns, (if sl x_1 = y.fst ∧ sl x_2 = y.fst then y1 x_1 x_2 else 0) * rdm₁ ψ x (Ff y.fst y.snd x_1) (Ff y.fst y.snd x_2)
      sc _ _; /-> x✝¹ : (_ : ℕ) × ℕ;  x✝ : x✝¹ ∈ AA  ⊢ ∑ x ∈ range ns, ∑ x_1 ∈ range ns, ∑ i, (if sl x = x✝¹.fst ∧ sl x_1 = x✝¹.fst then y1 x x_1 else 0) * rdm₁ ψ i (Ff x✝¹.fst x✝¹.snd x) (Ff x✝¹.fst x✝¹.snd x_1) = ∑ x, ∑ x_1 ∈ range ns, ∑ x_2 ∈ range ns, (if sl x_1 = x✝¹.fst ∧ sl x_2 = x✝¹.fst then y1 x_1 x_2 else 0) * rdm₁ ψ x (Ff x✝¹.fst x✝¹.snd x_1) (Ff x✝¹.fst x✝¹.snd x_2) -/ rw [comm3]
    --> ⊢ ∑ x ∈ AA, ∑ x_1 ∈ range ns, ∑ i, (if sl x_1 = x.fst then -2 else 0) * rdm₁ ψ i (Ff x.fst x.snd x_1) (Ff x.fst x.snd (ns + x_1)) = ∑ x, ∑ x_1 ∈ AA, ∑ x_2 ∈ range ns, (if sl x_2 = x_1.fst then -2 else 0) * rdm₁ ψ x (Ff x_1.fst x_1.snd x_2) (Ff x_1.fst x_1.snd (ns + x_2))
    · rw [comm3]
  rw [e, ← sum_add_distrib]; /-> ⊢ 12 * EN ≤ ∑ x, ((((∫ (x_1 : Config 12), gradSqOf x ψ x_1) / 2 + ∫ (x_1 : Config 12), v0 (x_1 x) * ψ x_1 ^ 2) + ∫ (x_1 : Config 12), SS ‖x_1 x‖ * ψ x_1 ^ 2) + Gy ((Slice.one x).rdm ψ)) -/ refine le_trans (by simp) (sum_le_sum fun i _ => k i)
end Z
end
end

-- Module Two
def Two.Facts : Prop :=
  (∀ «i» : ℕ, «i» < (17 : ℕ) → (∀ «j» : ℕ, «j» < (17 : ℕ) → (∀ «M» : ℕ, «M» < (33 : ℕ) → (((Numerics.«nz» «i» «j» «M») ≠ (0 : ℕ)) ∨ (∀ «t» : ℕ, «t» < (2 : ℕ) → (∀ «a» : ℕ, «a» < (9 : ℕ) → (∀ «b» : ℕ, «b» < (9 : ℕ) → (∀ «J» : ℕ, «J» < (17 : ℕ) → ((Numerics.«cf» «t» «a» «i» … (the rest restates the numerics in Lean)
section
noncomputable section
set_option maxHeartbeats 400000
namespace Z
open QM Finset Numerics Real
abbrev O := (_ : ℕ) × ℕ
def P : Finset O := (range ns).sigma fun a => range (2*sl a+1)
lemma mP {p : O} : p ∈ P ↔ p.1 < ns ∧ p.2 < 2*sl p.1+1 := by simp only [P, mem_sigma, mem_range]
lemma cP : (P.card : ℝ) = nP := by simp [P, nP]
def ph (p : O) := RY (Ro p.1) (sl p.1) p.2
def C (k : ℕ) (p q r s : O) := CP k p.1 p.2 q.1 q.2 r.1 r.2 s.1 s.2
def MJ := range 33 ×ˢ range 17
lemma mM {μ : ℕ × ℕ} : μ ∈ MJ ↔ μ.1 < 33 ∧ μ.2 < 17 := by simp only [MJ, mem_product, mem_range]
attribute [local irreducible] AA MJ
def c0 (μ : ℕ × ℕ) (p q : O) := cg (sl p.1) p.2 (sl q.1) q.2 μ.1 μ.2
def c1 (μ : ℕ × ℕ) (p q : O) := gaunt (sl p.1) p.2 (sl q.1) q.2 μ.1 μ.2
def zz (k : ℕ) (μ : ℕ × ℕ) (t : ℕ) (p q : O) := c0 μ p q * LL k μ.2 p.1 q.1 t
def vf (t J n M : ℕ) := RY (fr t J n) J M
def KK (t : ℕ) (x y : Space) := ∑ J ∈ range (nJ t), ∑ n ∈ range (nn t), ∑ M ∈ range 33, sg t J n * (vf t J n M x * vf t J n M y)
lemma KKe {t} (h : nJ t ≤ 17) (x y) : KK t x y = Kr t ‖x‖ ‖y‖ (inner ℝ (nr x) (nr y)) := by
  unfold KK Kr; sc J hJ; rw [mem_range] at hJ
  --> J : ℕ;  hJ : J < nJ t
  --> ⊢ ∑ n ∈ range (nn t), ∑ M ∈ range 33, sg t J n * (vf t J n M x * vf t J n M y) = kr t J ‖x‖ ‖y‖ * Zl J (inner ℝ (nr x) (nr y))
  rw [← addY (n := 33) (by omega) (by omega) (nrn x) (nrn y), kr, sum_mul_sum]; simp only [vf, RY, Yn]; scs; /-> x✝² : x✝³ ∈ range (nn t);  x✝ : x✝¹ ∈ range 33  ⊢ sg t J x✝³ * (fr t J x✝³ ‖x‖ * Y J x✝¹ (nr x) * (fr t J x✝³ ‖y‖ * Y J x✝¹ (nr y))) = sg t J x✝³ * (fr t J x✝³ ‖x‖ * fr t J x✝³ ‖y‖) * (Y J x✝¹ (nr x) * Y J x✝¹ (nr y)) -/ ring
def Rp (x y : Space) := 1/‖x-y‖ + tau*(‖x‖^2+‖y‖^2) - 2*KK 0 x y - fr 2 0 0 ‖x‖ - fr 2 0 0 ‖y‖
lemma svf (ha : 0 < a0) {t} (ht : t < 3) (J n M) : Slow (vf t J n M) := (sfr ha ht J n).mul (sY _ _)
lemma sK (ha : 0 < a0) {t} (ht : t < 3) {N} (i j : Fin N) : Slow fun x : Config N => KK t (x i) (x j) := by
  refine Slow.sum _ fun J _ => Slow.sum _ fun n _ => Slow.sum _ fun M _ => ?_
  --> J : ℕ;  x✝² : J ∈ range (nJ t);  n : ℕ;  x✝¹ : n ∈ range (nn t);  M : ℕ;  x✝ : M ∈ range 33
  --> ⊢ Slow fun x => sg t J n * (vf t J n M (x i) * vf t J n M (x j))
  have := svf ha ht J n M; generalize vf t J n M = f at this; /-> f : Space → ℝ;  this : Slow f  ⊢ Slow fun x => sg t J n * (f (x i) * f (x j)) -/ fun_prop
lemma wR (ha : 0 < a0) {N} (i j : Fin N) : Weight fun x : Config N => Rp (x i) (x j) := by
  have h {f : Space → ℝ} (h : Slow f) (i : Fin N) : Slow fun x : Config N => f (x i) := by fun_prop
  have k := fun i => (h (sfr ha (t := 2) (by omega) 0 0) i).weight
  --> k : ∀ (i : Fin N), Weight fun x => fr 2 0 0 ‖x i‖
  exact ((Weight.sub (by fun_prop) ((Slow.const 2).mul (sK ha (by omega) i j)).weight).sub (k i)).sub (k j)
lemma rph (ha : 0 < a0) (p) : Rapid (ph p) := rRY _ _ _ _ ha
lemma S4c {T U : O → O → O → O → ℝ} (h : ∀ p ∈ P, ∀ q ∈ P, ∀ r ∈ P, ∀ s ∈ P, T p q r s = U p q r s) : S4 P T = S4 P U := by unfold S4; sc p a; sc q b; sc r c; sc s d; /-> p : O;  a : p ∈ P;  q : O;  b : q ∈ P;  r : O;  c : r ∈ P;  s : O;  d : s ∈ P  ⊢ T p q r s = U p q r s -/ exact h p a q b r c s d
lemma S4l {T U : O → O → O → O → ℝ} (h : ∀ p ∈ P, ∀ q ∈ P, ∀ r ∈ P, ∀ s ∈ P, T p q r s ≤ U p q r s) : S4 P T ≤ S4 P U := sum_le_sum fun p a => sum_le_sum fun q b => sum_le_sum fun r c => sum_le_sum fun s d => h p a q b r c s d
lemma S4p (f : O → O → ℝ) : S4 P (fun p q r s => f p q * f r s) = (∑ p ∈ P, ∑ q ∈ P, f p q)^2 := by simp only [S4, ← mul_sum, ← sum_mul, sq]
lemma cut {n m : ℕ} (h : n ≤ m) (f : ℕ → ℝ) : ∑ J ∈ range m, (if J < n then f J else 0) = ∑ J ∈ range n, f J := by rw [← sum_filter]; congr 1; ext; simp; omega
lemma win {l s n N : ℕ} (f : ℕ → ℝ) (h : ∀ u < n, l+(s+1)*u < N) (z : ∀ x < N, hit l s n x = 0 → f x = 0) : ∑ x ∈ range N, f x = ∑ u ∈ range n, f (l+(s+1)*u) := by
  refine (sum_of_injOn (fun u => l+(s+1)*u) (fun a _ b _ e => by simpa using e) (fun u hu => by simpa using h u (by simpa using hu)) (fun x hx g => z x (mem_range.1 hx) ?_) fun _ _ => rfl).symm
  --> x : ℕ;  hx : x ∈ range N;  g : x ∉ (fun u => l + (s + 1) * u) '' ↑(range n)  ⊢ hit l s n x = 0
  exact sum_eq_zero fun u hu => if_neg fun e => g ⟨u, hu, e⟩
def UL0 (J s t : ℕ) := ∑ a ∈ range ns, ∑ b ∈ range ns, LL 5 J a b s * LL 4 J a b t
lemma mx4 (p q r s : ℕ) : (q ≤ p ∧ r ≤ p ∧ s ≤ p) ∨ (p ≤ q ∧ s ≤ q ∧ r ≤ q) ∨ (s ≤ r ∧ p ≤ r ∧ q ≤ r) ∨ (r ≤ s ∧ q ≤ s ∧ p ≤ s) := by omega
def AB := range ns ×ˢ range ns
def IJ (k : ℕ × ℕ) := range (2*sl k.1+1) ×ˢ range (2*sl k.2+1)
lemma PP (f : O → O → ℝ) : ∑ p ∈ P, ∑ q ∈ P, f p q = ∑ k ∈ AB, ∑ i ∈ IJ k, f ⟨k.1,i.1⟩ ⟨k.2,i.2⟩ := by
  simp only [P, AB, IJ, sum_sigma, sum_product]; sc a _; /-> a : ℕ;  x✝ : a ∈ range ns  ⊢ ∑ s ∈ range (2 * sl a + 1), ∑ a_1 ∈ range ns, ∑ s_1 ∈ range (2 * sl a_1 + 1), f ⟨a, s⟩ ⟨a_1, s_1⟩ = ∑ x ∈ range ns, ∑ x_1 ∈ range (2 * sl a + 1), ∑ x_2 ∈ range (2 * sl x + 1), f ⟨a, x_1⟩ ⟨x, x_2⟩ -/ exact sum_comm
lemma frob {ι κ} {s : Finset ι} {t : Finset κ} (A : ι → κ → ℝ) {c} (h : ∑ i ∈ s, ∑ j ∈ t, A i j^2 ≤ c) (x : κ → ℝ) : ∑ i ∈ s, (∑ j ∈ t, A i j*x j)^2 ≤ c*∑ j ∈ t, x j^2 :=
  (sum_le_sum fun i _ => sum_mul_sq_le_sq_mul_sq _ _ _).trans (by rw [← sum_mul]; /-> ⊢ (∑ i ∈ s, ∑ i_1 ∈ t, A i i_1 ^ 2) * ∑ i ∈ t, x i ^ 2 ≤ c * ∑ j ∈ t, x j ^ 2 -/ gcongr)
lemma qg {ι} (s : Finset ι) (n) (A : ι → ℕ → ℝ) (x) : quad n (fun a b => ∑ i ∈ s, A i a*A i b) x = ∑ i ∈ s, (∑ a ∈ range n, x a*A i a)^2 := by
  simp only [sq, sum_mul_sum]; simp only [quad, mul_sum, sum_mul]; rw [comm3]; scs; /-> x✝⁵ : ι;  x✝⁴ : x✝⁵ ∈ s;  x✝² : x✝³ ∈ range n;  x✝ : x✝¹ ∈ range n  ⊢ x x✝³ * (A x✝⁵ x✝³ * A x✝⁵ x✝¹) * x x✝¹ = x x✝³ * A x✝⁵ x✝³ * (x x✝¹ * A x✝⁵ x✝¹) -/ ring
variable (H : Rad.Facts) (K : One.Facts) (T : Two.Facts)
include H K T
lemma l9 {p} (h : p ∈ P) : sl p.1 < 9 := (K.1 _ (mP.1 h).1).1
lemma i17 {p} (h : p ∈ P) : p.2 < 17 := by have := l9 H K T h; have := mP.1 h; /-> this✝ : sl p.fst < 9;  this : p.fst < ns ∧ p.snd < 2 * sl p.fst + 1 -/ omega
lemma ove {p} (h : p ∈ P) (q) : ovl (ph p) (ph q) = so p.1 p.2 q.1 q.2 := ovRY H.1.1 _ _ _ (mP.1 h).2 _ _
lemma bph {p} (h : p ∈ P) : Rapid (ph p) ∧ ovl (ph p) (ph p) ≤ 2 := ⟨rph H.1.1 p, by simpa [ove H K T h, so] using (K.1 _ (mP.1 h).1).2⟩
section
variable {p q r s : O} (hp : p ∈ P) (hq : q ∈ P) (hr : r ∈ P) (hs : s ∈ P)
include hp hq hr hs
lemma Ce {k} (hk : k < 8) : C k p q r s = ∑ μ ∈ MJ, cf (k/6) (sl p.1) p.2 (sl q.1) q.2 μ.1 μ.2 * cf (k/6) (sl r.1) r.2 (sl s.1) s.2 μ.1 μ.2 * XX k p.1 q.1 r.1 s.1 μ.2 := by
  have z {p q} (hp : p ∈ P) (hq : q ∈ P) {M J} (hM : M ∈ range 33) (hJ : J ∈ range 17) (h : nz p.2 q.2 M = 0) := (T.1 _ (i17 H K T hp) _ (i17 H K T hq) M (mem_range.1 hM)).resolve_left (not_not.2 h) (k/6) (by omega) _ (l9 H K T hp) _ (l9 H K T hq) J (mem_range.1 hJ)
  --> z : ∀ {p q : O}, p ∈ P → q ∈ P → ∀ {M J : ℕ}, M ∈ range 33 → J ∈ range 17 → nz p.snd q.snd M = 0 → cf (k / 6) (sl p.fst) p.snd (sl q.fst) q.snd M J = 0
  obtain ⟨t1, t2, t3⟩ := T.2.1
  --> t1 : ∀ t < 2, ∀ a < 9, ∀ b < 9, ∀ J < 17, live t a b J ≠ 0 ∨ ∀ i < 17, ∀ j < 17, ∀ M < 33, cf t a i b j M J = 0
  --> t2 : ∀ i < 17, ∀ j < 17, ∀ m < 17, ∀ n < 17, (∀ u < mn i j m n, ml i j m n + (ms i j m n + 1) * u < 33) ∧ ∀ M < 33, nz i j M * nz m n M = 0 ∨ hit (ml i j m n) (ms i j m n) (mn i j m n) M ≠ 0
  --> t3 : ∀ a < ns, ∀ b < ns, ∀ c < ns, ∀ d < ns, ∀ k < 8, (∀ u < jn k (sl a) (sl b) (sl c) (sl d), jl k (sl a) (sl b) (sl c) (sl d) + (k / 6 + 1) * u < 17) ∧ ∀ J < 17, hit (jl k (sl a) (sl b) (sl c) (sl d)) (k / 6) (jn k (sl a) (sl b) (sl c) (sl d)) J ≠ 0 ∨ live (k / 6) (sl a) (sl b) J = 0 ∨ live (k / 6) (sl c) (sl d) J = 0 ∨ XX k a b c d J = 0
  have t2 := t2 _ (i17 H K T hp) _ (i17 H K T hq) _ (i17 H K T hr) _ (i17 H K T hs)
  --> t2 : (∀ u < mn p.snd q.snd r.snd s.snd, ml p.snd q.snd r.snd s.snd + (ms p.snd q.snd r.snd s.snd + 1) * u < 33) ∧ ∀ M < 33, nz p.snd q.snd M * nz r.snd s.snd M = 0 ∨ hit (ml p.snd q.snd r.snd s.snd) (ms p.snd q.snd r.snd s.snd) (mn p.snd q.snd r.snd s.snd) M ≠ 0
  have t3 := t3 _ (mP.1 hp).1 _ (mP.1 hq).1 _ (mP.1 hr).1 _ (mP.1 hs).1 k hk
  --> t3 : (∀ u < jn k (sl p.fst) (sl q.fst) (sl r.fst) (sl s.fst), jl k (sl p.fst) (sl q.fst) (sl r.fst) (sl s.fst) + (k / 6 + 1) * u < 17) ∧ ∀ J < 17, hit (jl k (sl p.fst) (sl q.fst) (sl r.fst) (sl s.fst)) (k / 6) (jn k (sl p.fst) (sl q.fst) (sl r.fst) (sl s.fst)) J ≠ 0 ∨ live (k / 6) (sl p.fst) (sl q.fst) J = 0 ∨ live (k / 6) (sl r.fst) (sl s.fst) J = 0 ∨ XX k p.fst q.fst r.fst s.fst J = 0
  have y {p q} (hp : p ∈ P) (hq : q ∈ P) {M J} (hM : M ∈ range 33) (hJ : J < 17) (h : live (k/6) (sl p.1) (sl q.1) J = 0) := (t1 (k/6) (by omega) _ (l9 H K T hp) _ (l9 H K T hq) J hJ).resolve_left (not_not.2 h) _ (i17 H K T hp) _ (i17 H K T hq) M (mem_range.1 hM)
  --> y : ∀ {p q : O}, p ∈ P → q ∈ P → ∀ {M J : ℕ}, M ∈ range 33 → J < 17 → live (k / 6) (sl p.fst) (sl q.fst) J = 0 → cf (k / 6) (sl p.fst) p.snd (sl q.fst) q.snd M J = 0
  let f (M J) := cf (k/6) (sl p.1) p.2 (sl q.1) q.2 M J * cf (k/6) (sl r.1) r.2 (sl s.1) s.2 M J * XX k p.1 q.1 r.1 s.1 J
  have z2 (M) (hM : M ∈ range 33) (h : nz p.2 q.2 M * nz r.2 s.2 M = 0) : ∑ J ∈ range 17, f M J = 0 := sum_eq_zero fun J hJ => by
    --> M : ℕ;  hM : M ∈ range 33;  h : nz p.snd q.snd M * nz r.snd s.snd M = 0;  J : ℕ;  hJ : J ∈ range 17
    --> ⊢ f M J = 0
    rcases mul_eq_zero.1 h with h | h
    --> h : nz p.snd q.snd M = 0
    · simp [f, z hp hq hM hJ h]
    --> h : nz r.snd s.snd M = 0
    · simp [f, z hr hs hM hJ h]
  have w (M) (hM : M ∈ range 33) := win (f M) t3.1 fun J hJ g => by
    --> M : ℕ;  hM : M ∈ range 33;  J : ℕ;  hJ : J < 17
    --> g : hit (jl k (sl p.fst) (sl q.fst) (sl r.fst) (sl s.fst)) (k / 6) (jn k (sl p.fst) (sl q.fst) (sl r.fst) (sl s.fst)) J = 0
    --> ⊢ f M J = 0
    rcases t3.2 J hJ with h | h | h | h
    --> h : hit (jl k (sl p.fst) (sl q.fst) (sl r.fst) (sl s.fst)) (k / 6) (jn k (sl p.fst) (sl q.fst) (sl r.fst) (sl s.fst)) J ≠ 0
    · exact (h g).elim
    --> h : live (k / 6) (sl p.fst) (sl q.fst) J = 0
    · simp [f, y hp hq hM hJ h]
    --> h : live (k / 6) (sl r.fst) (sl s.fst) J = 0
    · simp [f, y hr hs hM hJ h]
    --> h : XX k p.fst q.fst r.fst s.fst J = 0
    · simp [f, h]
  --> w : ∀ M ∈ range 33, ∑ x ∈ range 17, f M x = ∑ u ∈ range (jn k (sl p.fst) (sl q.fst) (sl r.fst) (sl s.fst)), f M (jl k (sl p.fst) (sl q.fst) (sl r.fst) (sl s.fst) + (k / 6 + 1) * u)
  symm; rw [MJ, sum_product]; simp only [C, CP]; change ∑ M ∈ range 33, ∑ J ∈ range 17, f M J = _
  split_ifs with h
  --> h : Numerics.mk p.snd q.snd r.snd s.snd = 0 ∨ jn k (sl p.fst) (sl q.fst) (sl r.fst) (sl s.fst) = 0
  --> ⊢ ∑ M ∈ range 33, ∑ J ∈ range 17, f M J = 0
  · refine sum_eq_zero fun M hM => ?_
    --> M : ℕ;  hM : M ∈ range 33
    rcases h with h | h
    --> h : Numerics.mk p.snd q.snd r.snd s.snd = 0
    · exact z2 M hM (sum_eq_zero_iff.1 h M hM)
    --> h : jn k (sl p.fst) (sl q.fst) (sl r.fst) (sl s.fst) = 0
    · rw [w M hM, h, sum_range_zero]
  --> h : ¬(Numerics.mk p.snd q.snd r.snd s.snd = 0 ∨ jn k (sl p.fst) (sl q.fst) (sl r.fst) (sl s.fst) = 0)
  --> ⊢ (long)
  · rw [win _ t2.1 fun M hM g => z2 M (mem_range.2 hM) ((t2.2 M hM).resolve_right (not_not.2 g))]
    sc u hu; /-> u : ℕ;  hu : u ∈ range (mn p.snd q.snd r.snd s.snd)  ⊢ (long) -/ exact w _ (mem_range.2 (t2.1 u (mem_range.1 hu)))
lemma Cz {k} (hk : k < 6) : C k p q r s = ∑ μ ∈ MJ, ∑ t ∈ range nR, zz k μ t p q * zz k μ t r s := by
  rw [Ce H K T hp hq hr hs (by omega)]; sc μ _
  --> μ : ℕ × ℕ;  x✝ : μ ∈ MJ
  --> ⊢ cf (k / 6) (sl p.fst) p.snd (sl q.fst) q.snd μ.1 μ.2 * cf (k / 6) (sl r.fst) r.snd (sl s.fst) s.snd μ.1 μ.2 * XX k p.fst q.fst r.fst s.fst μ.2 = …
  simp only [Nat.div_eq_of_lt hk, cf, if_true, XX, hk, zz, c0]; split_ifs with h
  --> h : pos μ.2 p.fst q.fst = 0 ∨ pos μ.2 r.fst s.fst = 0
  --> ⊢ cg (sl p.fst) p.snd (sl q.fst) q.snd μ.1 μ.2 * cg (sl r.fst) r.snd (sl s.fst) s.snd μ.1 μ.2 * 0 = ∑ t ∈ range nR, cg (sl p.fst) p.snd (sl q.fst) q.snd μ.1 μ.2 * LL k μ.2 p.fst q.fst t * (cg (sl r.fst) r.snd (sl s.fst) s.snd μ.1 μ.2 * LL k μ.2 r.fst s.fst t)
  · rcases h with h | h <;> simp [LL, h]
  --> h : ¬(pos μ.2 p.fst q.fst = 0 ∨ pos μ.2 r.fst s.fst = 0)
  --> ⊢ cg (sl p.fst) p.snd (sl q.fst) q.snd μ.1 μ.2 * cg (sl r.fst) r.snd (sl s.fst) s.snd μ.1 μ.2 * ∑ t ∈ range nR, LL k μ.2 p.fst q.fst t * LL k μ.2 r.fst s.fst t = ∑ t ∈ range nR, cg (sl p.fst) p.snd (sl q.fst) q.snd μ.1 μ.2 * LL k μ.2 p.fst q.fst t * (cg (sl r.fst) r.snd (sl s.fst) s.snd μ.1 μ.2 * LL k μ.2 r.fst s.fst t)
  · rw [mul_sum]; scs; /-> x✝ : x✝¹ ∈ range nR  ⊢ … * (LL k μ.2 p.fst q.fst x✝¹ * LL k μ.2 r.fst s.fst x✝¹) = … * LL k μ.2 p.fst q.fst x✝¹ * (… * LL k μ.2 r.fst s.fst x✝¹) -/ ring
lemma C6 : C 6 p q r s = ∑ J ∈ range 9, ∑ n ∈ range (nn 0), ∑ M ∈ range 33, (c1 (M,J) p q * zp J n p.1 q.1) * (c1 (M,J) r s * zp J n r.1 s.1) := by
  rw [Ce H K T hp hq hr hs (by omega), MJ, sum_product, comm3]; sc M _; rw [← cut (show 9 ≤ 17 by omega)]; sc J _
  --> M : ℕ;  x✝¹ : M ∈ range 33;  J : ℕ;  x✝ : J ∈ range 17
  --> ⊢ cf (6 / 6) (sl p.fst) p.snd (sl q.fst) q.snd (M, J).1 (M, J).2 * cf (6 / 6) (sl r.fst) r.snd (sl s.fst) s.snd (M, J).1 (M, J).2 * XX 6 p.fst q.fst r.fst s.fst (M, J).2 = if J < 9 then ∑ b ∈ range (nn 0), c1 (M, J) p q * zp J b p.fst q.fst * (c1 (M, J) r s * zp J b r.fst s.fst) else 0
  simp only [cf, XX, c1, Nat.reduceDiv, one_ne_zero, lt_irrefl, if_true, if_false]; split_ifs
  --> h✝ : J < 9
  --> ⊢ gaunt (sl p.fst) p.snd (sl q.fst) q.snd M J * gaunt (sl r.fst) r.snd (sl s.fst) s.snd M J * ∑ x ∈ range (nn 0), zp J x p.fst q.fst * zp J x r.fst s.fst = ∑ b ∈ range (nn 0), gaunt (sl p.fst) p.snd (sl q.fst) q.snd M J * zp J b p.fst q.fst * (gaunt (sl r.fst) r.snd (sl s.fst) s.snd M J * zp J b r.fst s.fst)
  · rw [mul_sum]; scs; /-> x✝ : x✝¹ ∈ range (nn 0)  ⊢ … * (zp J x✝¹ p.fst q.fst * zp J x✝¹ r.fst s.fst) = … * zp J x✝¹ p.fst q.fst * (… * zp J x✝¹ r.fst s.fst) -/ ring
  --> h✝ : ¬J < 9
  --> ⊢ gaunt (sl p.fst) p.snd (sl q.fst) q.snd M J * gaunt (sl r.fst) r.snd (sl s.fst) s.snd M J * 0 = 0
  · simp
lemma Csym {k} (hk : k < 7) : C k p q r s = C k r s p q := by
  by_cases h : k < 6
  --> h : k < 6
  · rw [Cz H K T hp hq hr hs h, Cz H K T hr hs hp hq h]; scs; /-> x✝³ : ℕ × ℕ;  x✝² : x✝³ ∈ MJ;  x✝ : x✝¹ ∈ range nR  ⊢ zz k x✝³ x✝¹ p q * zz k x✝³ x✝¹ r s = zz k x✝³ x✝¹ r s * zz k x✝³ x✝¹ p q -/ ring
  --> h : ¬k < 6
  · obtain rfl : k = 6 := by omega
    --> ⊢ C 6 p q r s = C 6 r s p q
    rw [C6 H K T hp hq hr hs, C6 H K T hr hs hp hq]; scs; /-> x✝⁴ : x✝⁵ ∈ range 9;  x✝² : x✝³ ∈ range (nn 0);  x✝ : x✝¹ ∈ range 33  ⊢ c1 (x✝¹, x✝⁵) p q * zp x✝⁵ x✝³ p.fst q.fst * (c1 (x✝¹, x✝⁵) r s * zp x✝⁵ x✝³ r.fst s.fst) = c1 (x✝¹, x✝⁵) r s * zp x✝⁵ x✝³ r.fst s.fst * (c1 (x✝¹, x✝⁵) p q * zp x✝⁵ x✝³ p.fst q.fst) -/ ring
lemma C7 : ∫ x : Config 2, KK 1 (x 0) (x 1) * ((ph p (x 0) * ph q (x 1)) * (ph r (x 0) * ph s (x 1))) = C 7 p r q s := by
  have ha := H.1.1
  --> ha : 0 < a0
  have R (J n M p r) := ((rph ha p).mul_slow (rph ha r).slow).slow_mul (svf ha (t := 1) (by omega) J n M)
  --> R : ∀ (J n M : ℕ) (p r : O), Rapid fun x => vf 1 J n M x * (ph p x * ph r x)
  have I {p r} (hp : p ∈ P) (hr : r ∈ P) (J n M) (hJ : J < 17) : ∫ x, vf 1 J n M x * (ph p x * ph r x) = wr J n p.1 r.1 * c1 (M,J) p r := by
    rw [sep (fun t => fr 1 J n t*(Ro p.1 t*Ro r.1 t)) (fun x => Y (sl p.1) p.2 x*Y (sl r.1) r.2 x*Y J M x) (R _ _ _ _ _).integrable (fun x => by simp only [vf, ph, RY, Yn]; ring), gaunte (l9 H K T hp) (l9 H K T hr) hJ]
    --> ⊢ (∫ (r_1 : ℝ) in Set.Ioi 0, r_1 ^ 2 * (fr 1 J n r_1 * (Ro p.fst r_1 * Ro r.fst r_1))) * gaunt (sl p.fst) p.snd (sl r.fst) r.snd M J = wr J n p.fst r.fst * c1 (M, J) p r
    refine congrArg (· * c1 (M,J) p r) ?_; /-> ⊢ ∫ (r_1 : ℝ) in Set.Ioi 0, r_1 ^ 2 * (fr 1 J n r_1 * (Ro p.fst r_1 * Ro r.fst r_1)) = wr J n p.fst r.fst -/ exact gram (Tme ha (t := 0) (e := 2) two_pos two_pos J n) (by push_cast; ring) _ _ _
  have F (f g : Space → ℝ) : ∫ x : Config 2, f (x 0) * g (x 1) = (∫ x, f x) * ∫ x, g x := by
    simpa using integral_fintype_prod_volume_eq_prod ![f,g]
  have e : C 7 p r q s = ∑ t ∈ range (nJ 1) ×ˢ range (nn 1) ×ˢ range 33, sg 1 t.1 t.2.1 * ((∫ x, vf 1 t.1 t.2.1 t.2.2 x * (ph p x * ph r x)) * ∫ x, vf 1 t.1 t.2.1 t.2.2 x * (ph q x * ph s x)) := by
    rw [Ce H K T hp hr hq hs (by omega), MJ]; simp only [sum_product]; rw [comm3]; sc M _; rw [← cut H.2.1.2.1]; sc J hJ
    --> M : ℕ;  x✝ : M ∈ range 33;  J : ℕ;  hJ : J ∈ range 17
    --> ⊢ cf (7 / 6) (sl p.fst) p.snd (sl r.fst) r.snd M J * cf (7 / 6) (sl q.fst) q.snd (sl s.fst) s.snd M J * XX 7 p.fst r.fst q.fst s.fst J = if J < nJ 1 then ∑ b ∈ range (nn 1), sg 1 J b * ((∫ (x : Space), vf 1 J b M x * (ph p x * ph r x)) * ∫ (x : Space), vf 1 J b M x * (ph q x * ph s x)) else 0
    simp only [I hp hr _ _ _ (mem_range.1 hJ), I hq hs _ _ _ (mem_range.1 hJ), cf, XX, c1, Nat.reduceDiv, one_ne_zero, Nat.reduceLT, Nat.reduceEqDiff, if_false]; split_ifs
    --> h✝ : J < nJ 1
    --> ⊢ gaunt (sl p.fst) p.snd (sl r.fst) r.snd M J * gaunt (sl q.fst) q.snd (sl s.fst) s.snd M J * ∑ n ∈ range (nn 1), sg 1 J n * (wr J n p.fst r.fst * wr J n q.fst s.fst) = ∑ x ∈ range (nn 1), sg 1 J x * (wr J x p.fst r.fst * gaunt (sl p.fst) p.snd (sl r.fst) r.snd M J * (wr J x q.fst s.fst * gaunt (sl q.fst) q.snd (sl s.fst) s.snd M J))
    · rw [mul_sum]; scs; /-> x✝ : x✝¹ ∈ range (nn 1)  ⊢ … * (sg 1 J x✝¹ * (wr J x✝¹ p.fst r.fst * wr J x✝¹ q.fst s.fst)) = sg 1 J x✝¹ * (wr J x✝¹ p.fst r.fst * … * (wr J x✝¹ q.fst s.fst * …)) -/ ring
    --> h✝ : ¬J < nJ 1
    --> ⊢ gaunt (sl p.fst) p.snd (sl r.fst) r.snd M J * gaunt (sl q.fst) q.snd (sl s.fst) s.snd M J * 0 = 0
    · simp
  have F2 (c : ℝ) (J n M) := (congrArg (c * ·) (F (fun x => vf 1 J n M x * (ph p x * ph r x)) (fun x => vf 1 J n M x * (ph q x * ph s x)))).symm.trans (integral_const_mul _ _).symm
  --> F2 : ∀ (c : ℝ) (J n M : ℕ), c * ((∫ (x : Space), vf 1 J n M x * (ph p x * ph r x)) * ∫ (x : Space), vf 1 J n M x * (ph q x * ph s x)) = ∫ (a : Config 2), c * (vf 1 J n M (a 0) * (ph p (a 0) * ph r (a 0)) * (vf 1 J n M (a 1) * (ph q (a 1) * ph s (a 1))))
  rw [e]; simp only [F2]
  --> ⊢ … = ∑ x ∈ range (nJ 1) ×ˢ range (nn 1) ×ˢ range 33, ∫ (a : Config 2), sg 1 x.1 x.2.1 * (vf 1 x.1 x.2.1 x.2.2 (a 0) * (ph p (a 0) * ph r (a 0)) * (vf 1 x.1 x.2.1 x.2.2 (a 1) * (ph q (a 1) * ph s (a 1))))
  refine Eq.trans ?_ (integral_finsetSum _ fun t _ => ((R t.1 t.2.1 t.2.2 p r).pair (R t.1 t.2.1 t.2.2 q s)).integrable.const_mul _)
  --> ⊢ … = ∫ (a : Config 2), ∑ i ∈ …, sg 1 i.1 i.2.1 * (vf 1 i.1 i.2.1 i.2.2 (a 0) * (ph p (a 0) * ph r (a 0)) * (vf 1 i.1 i.2.1 i.2.2 (a 1) * (ph q (a 1) * ph s (a 1))))
  refine congrArg _ (funext fun x => ?_); simp only [KK, sum_product, sum_mul]; scs; /-> x : Config 2;  x✝⁵ : ℕ;  x✝⁴ : x✝⁵ ∈ range (nJ 1);  x✝³ : ℕ;  x✝² : x✝³ ∈ range (nn 1);  x✝¹ : ℕ;  x✝ : x✝¹ ∈ range 33  ⊢ sg 1 x✝⁵ x✝³ * (vf 1 x✝⁵ x✝³ x✝¹ (x 0) * vf 1 x✝⁵ x✝³ x✝¹ (x 1)) * … = sg 1 x✝⁵ x✝³ * (vf 1 x✝⁵ x✝³ x✝¹ (x 0) * (ph p (x 0) * ph r (x 0)) * (vf 1 x✝⁵ x✝³ x✝¹ (x 1) * (ph q (x 1) * ph s (x 1)))) -/ ring
end
lemma Cf {k} (hk : k < 6) (w : O → O → O → O → ℝ) : S4 P (fun p q r s => C k p q r s * w p q r s) = ∑ μ ∈ MJ, ∑ t ∈ range nR, S4 P fun p q r s => zz k μ t p q * zz k μ t r s * w p q r s := by
  simp only [← S4sum]; /-> ⊢ … = S4 P fun p q r s => ∑ k_1 ∈ MJ, ∑ k_2 ∈ range nR, zz k k_1 k_2 p q * zz k k_1 k_2 r s * w p q r s -/ exact S4c fun p a q b r c s d => by simp only [Cz H K T a b c d hk, sum_mul]
lemma Cq {k} (hk : k < 6) (u : O → O → ℝ) : S4 P (fun p q r s => C k p q r s * (u p q * u r s)) = ∑ μ ∈ MJ, ∑ t ∈ range nR, (∑ p ∈ P, ∑ q ∈ P, zz k μ t p q * u p q)^2 := by
  rw [Cf H K T hk]; sc μ _; sc t _; rw [← S4p]; /-> μ : ℕ × ℕ;  x✝¹ : μ ∈ MJ;  t : ℕ;  x✝ : t ∈ range nR  ⊢ (S4 P fun p q r s => zz k μ t p q * zz k μ t r s * (u p q * u r s)) = S4 P fun p q r s => zz k μ t p q * u p q * (zz k μ t r s * u r s) -/ exact S4c (by intros; /-> p✝ : O;  a✝³ : p✝ ∈ P;  q✝ : O;  a✝² : q✝ ∈ P;  r✝ : O;  a✝¹ : r✝ ∈ P;  s✝ : O;  a✝ : s✝ ∈ P  ⊢ zz k μ t p✝ q✝ * zz k μ t r✝ s✝ * (u p✝ q✝ * u r✝ s✝) = zz k μ t p✝ q✝ * u p✝ q✝ * (zz k μ t r✝ s✝ * u r✝ s✝) -/ ring)
lemma Cpos {k} (hk : k < 6) : Pos P (C k) := fun w => by
  --> ⊢ 0 ≤ S4 P fun p q r s => C k p q r s * inner ℝ (w p q) (w r s)
  rw [Cf H K T hk]; simp only [S4g]; /-> ⊢ 0 ≤ ∑ x ∈ MJ, ∑ x_1 ∈ range nR, inner ℝ (∑ p ∈ P, ∑ q ∈ P, zz k x x_1 p q • w p q) (∑ p ∈ P, ∑ q ∈ P, zz k x x_1 p q • w p q) -/ exact sum_nonneg fun _ _ => sum_nonneg fun _ _ => real_inner_self_nonneg
lemma alg (x : ℕ × ℕ → ℕ → ℝ) (hx : ∀ μ ∈ MJ, ¬ μ.1 < 2*μ.2+1 → ∀ t, x μ t = 0) (ξ : O → O → ℝ) (hξ : ∀ p q, ξ p q = ∑ μ ∈ MJ, ∑ t ∈ range nR, x μ t * zz 4 μ t p q) :
    S4 P (fun p q r s => C 7 p r q s * (ξ p q * ξ r s)) ≤ ∑ μ ∈ MJ, ∑ t ∈ range nR, x μ t^2 := by
  have ⟨_,_,t3,⟨_,e0,_⟩,_,t6,t7,_,t9,_⟩ := T
  --> left✝⁴ : ∀ i < 17, ∀ j < 17, ∀ M < 33, nz i j M ≠ 0 ∨ ∀ t < 2, ∀ a < 9, ∀ b < 9, ∀ J < 17, cf t a i b j M J = 0
  --> t3 : (∀ M < 33, ∀ J < 17, M < 2 * J + 1 ∨ ∀ a < 9, ∀ i < 17, ∀ b < 9, ∀ j < 17, cg a i b j M J = 0) ∧ ∀ a < ns, ∀ b < ns, ∀ J < 17, tri (sl a) (sl b) J ≠ 0 ∨ pos J a b = 0
  --> left✝² : 0 ≤ ep2;  e0 : 0 ≤ epw
  --> right✝¹ : lowE ≤ 12 * EN - 12 * cs - z0 ^ 2 - ∑ a ∈ range ns, ∑ i ∈ range (2 * sl a + 1), ∑ c ∈ range ns, ∑ m ∈ range (2 * sl c + 1), cq a i c m - 4 * ep1 * nP ^ 2 - 8 * ep2 * nP ^ 4
  --> left✝¹ : ∀ a < ns, ∀ i < 2 * sl a + 1, ∀ c < ns, ∀ m < 2 * sl c + 1, |Yy a i c m - 2 * z0 * (cg (sl a) i (sl c) m 0 0 * LL 2 0 a c 0) + if sl a = sl c ∧ i = m then y1 a c else 0| ≤ ep1
  --> t6 : ∀ l < 9, ∀ k < 9, ∑ M ∈ range 33, ∑ J ∈ range 17, ∑ N ∈ range 33, ∑ K ∈ range 17, Oe l k M J N K ^ 2 ≤ 1 / 10 ^ 20
  --> t7 : 0 < nR ∧ (∀ J < 17, ∀ s < nR, ∀ a < ns, ∀ b < ns, cl J s = (sl a + sl b) % 2 ∨ LL 4 J a b s = 0 ∧ LL 5 J a b s = 0) ∧ ∀ J < 17, ∑ s ∈ range nR, ∑ a ∈ range ns, ∑ b ∈ range ns, LL 5 J a b s ^ 2 ≤ 10 ^ 7 ∧ psd nR fun s t => (if s = t then 1 else 0) - (1.000001 * ∑ u ∈ range nR, UL J u s * UL J u t + (1 / 10 ^ 6 + 2 * (epw * nP ^ 2)) * LG J s t)
  --> left✝ : ∀ a < ns, ∀ i < 2 * sl a + 1, ∀ b < ns, ∀ j < 2 * sl b + 1, a < b ∨ ∀ c < ns, ∀ m < 2 * sl c + 1, ∀ d < ns, ∀ n < 2 * sl d + 1, a < c ∨ a < d ∨ Numerics.mk i j m n + Numerics.mk i m n j + Numerics.mk i n m j + Numerics.mk j i n m + Numerics.mk j n m i + Numerics.mk j m n i = 0 ∨ |Tt a i b j c m d n + Tt b j a i d n c m| ≤ ep2
  --> t9 : ∀ a < ns, ∀ i < 2 * sl a + 1, ∀ b < ns, ∀ j < 2 * sl b + 1, ∀ c < ns, ∀ m < 2 * sl c + 1, ∀ d < ns, ∀ n < 2 * sl d + 1, Numerics.mk i j m n + Numerics.mk i m j n = 0 ∨ |CP 7 a i c m b j d n - CP 5 a i b j c m d n| ≤ epw
  --> right✝ : True
  obtain ⟨y, hy⟩ : ∃ y : ℕ × ℕ → ℕ × ℕ → ℝ, ∀ μ k, y μ k = ∑ t ∈ range nR, x μ t * LL 4 μ.2 k.1 k.2 t := ⟨_, fun _ _ => rfl⟩
  obtain ⟨e, he⟩ : ∃ e : ℕ × ℕ → ℕ × ℕ → ℝ, ∀ μ k, e μ k = ∑ ν ∈ MJ, Oe (sl k.1) (sl k.2) μ.1 μ.2 ν.1 ν.2 * y ν k := ⟨_, fun _ _ => rfl⟩
  have mA {k : ℕ × ℕ} (h : k ∈ AB) : k.1 < ns ∧ k.2 < ns := by simpa [AB] using h
  have xi (p q) : ξ p q = ∑ μ ∈ MJ, c0 μ p q * y μ (p.1,q.1) := by simp only [hξ, hy, zz, mul_sum]; scs; /-> x✝³ : ℕ × ℕ;  x✝² : x✝³ ∈ MJ;  x✝¹ : ℕ;  x✝ : x✝¹ ∈ range nR  ⊢ x x✝³ x✝¹ * (c0 x✝³ p q * LL 4 x✝³.2 p.fst q.fst x✝¹) = c0 x✝³ p q * (x x✝³ x✝¹ * LL 4 x✝³.2 p.fst q.fst x✝¹) -/ ring
  have eta (μ) (hμ : μ ∈ MJ) (k) (hk : k ∈ AB) : ∑ i ∈ IJ k, c0 μ ⟨k.1,i.1⟩ ⟨k.2,i.2⟩ * ξ ⟨k.1,i.1⟩ ⟨k.2,i.2⟩ = y μ k + e μ k := by
    rw [he]; simp only [Oe, sub_mul, sum_sub_distrib]
    --> ⊢ … = y μ k + (∑ x ∈ MJ, (∑ i ∈ range (2 * sl k.1 + 1), ∑ j ∈ range (2 * sl k.2 + 1), cg (sl k.1) i (sl k.2) j μ.1 μ.2 * cg (sl k.1) i (sl k.2) j x.1 x.2) * y x k - ∑ x ∈ MJ, (if μ.1 = x.1 ∧ μ.2 = x.2 ∧ μ.1 < 2 * μ.2 + 1 ∧ tri (sl k.1) (sl k.2) μ.2 ≠ 0 then 1 else 0) * y x k)
    have key {a b c d : ℝ} (h : a = c) (k : d = b) : a = b+(c-d) := by linarith
    apply key
    --> ⊢ ∑ i ∈ IJ k, c0 μ ⟨k.1, i.1⟩ ⟨k.2, i.2⟩ * ξ ⟨k.1, i.1⟩ ⟨k.2, i.2⟩ = ∑ x ∈ MJ, (∑ i ∈ range (2 * sl k.1 + 1), ∑ j ∈ range (2 * sl k.2 + 1), cg (sl k.1) i (sl k.2) j μ.1 μ.2 * cg (sl k.1) i (sl k.2) j x.1 x.2) * y x k
    · simp only [xi, IJ, sum_product, mul_sum, sum_mul, c0]; rw [comm3]; scs; /-> x✝⁴ : x✝⁵ ∈ MJ;  x✝³ : ℕ;  x✝² : x✝³ ∈ range (2 * sl k.1 + 1);  x✝¹ : ℕ;  x✝ : x✝¹ ∈ range (2 * sl k.2 + 1)  ⊢ cg (sl k.1) x✝³ (sl k.2) x✝¹ μ.1 μ.2 * (cg (sl k.1) x✝³ (sl k.2) x✝¹ x✝⁵.1 x✝⁵.2 * y x✝⁵ (k.1, k.2)) = cg (sl k.1) x✝³ (sl k.2) x✝¹ μ.1 μ.2 * cg (sl k.1) x✝³ (sl k.2) x✝¹ x✝⁵.1 x✝⁵.2 * y x✝⁵ k -/ ring
    --> ⊢ ∑ x ∈ MJ, (if μ.1 = x.1 ∧ μ.2 = x.2 ∧ μ.1 < 2 * μ.2 + 1 ∧ tri (sl k.1) (sl k.2) μ.2 ≠ 0 then 1 else 0) * y x k = y μ k
    rw [sum_eq_single_of_mem μ hμ fun ν _ h => by rw [if_neg fun g => h (Prod.ext g.1.symm g.2.1.symm), zero_mul]]
    --> ⊢ (if μ.1 = μ.1 ∧ μ.2 = μ.2 ∧ μ.1 < 2 * μ.2 + 1 ∧ tri (sl k.1) (sl k.2) μ.2 ≠ 0 then 1 else 0) * y μ k = y μ k
    split_ifs with h; /-> h : μ.1 = μ.1 ∧ μ.2 = μ.2 ∧ μ.1 < 2 * μ.2 + 1 ∧ tri (sl k.1) (sl k.2) μ.2 ≠ 0  ⊢ 1 * y μ k = y μ k -/ ring
    --> h : ¬(μ.1 = μ.1 ∧ μ.2 = μ.2 ∧ μ.1 < 2 * μ.2 + 1 ∧ tri (sl k.1) (sl k.2) μ.2 ≠ 0)  ⊢ 0 * y μ k = y μ k
    by_cases g : μ.1 < 2*μ.2+1
    --> g : μ.1 < 2 * μ.2 + 1
    · simp [hy, LL, (t3.2 _ (mA hk).1 _ (mA hk).2 _ (mM.1 hμ).2).resolve_left fun k => h ⟨rfl,rfl,g,k⟩]
    --> g : ¬μ.1 < 2 * μ.2 + 1
    · simp [hy, hx μ hμ g]
  have b1 : ∑ μ ∈ MJ, ∑ k ∈ AB, e μ k^2 ≤ 1/10^20 * ∑ μ ∈ MJ, ∑ k ∈ AB, y μ k^2 := by
    rw [sum_comm, sum_comm (s := MJ), mul_sum]; refine sum_le_sum fun k hk => ?_
    --> k : ℕ × ℕ;  hk : k ∈ AB  ⊢ ∑ x ∈ MJ, e x k ^ 2 ≤ 1 / 10 ^ 20 * ∑ x ∈ MJ, y x k ^ 2
    simp only [he]; refine frob _ ?_ _
    --> ⊢ ∑ i ∈ MJ, ∑ j ∈ MJ, Oe (sl k.1) (sl k.2) i.1 i.2 j.1 j.2 ^ 2 ≤ 1 / 10 ^ 20
    simp only [MJ, sum_product]; /-> ⊢ ∑ x ∈ range 33, ∑ x_1 ∈ range 17, ∑ x_2 ∈ range 33, ∑ x_3 ∈ range 17, Oe (sl k.1) (sl k.2) x x_1 x_2 x_3 ^ 2 ≤ 1 / 10 ^ 20 -/ exact (t6 _ (K.1 _ (mA hk).1).1 _ (K.1 _ (mA hk).2).1).trans (by norm_num)
  have y0 : 0 ≤ ∑ μ ∈ MJ, ∑ k ∈ AB, y μ k^2 := by positivity
  have b2 : ∑ p ∈ P, ∑ q ∈ P, ξ p q^2 ≤ 2 * ∑ μ ∈ MJ, ∑ k ∈ AB, y μ k^2 := by
    calc _ = ∑ μ ∈ MJ, ∑ k ∈ AB, y μ k * (y μ k + e μ k) := by
          rw [PP, sum_comm (s := MJ)]; sc k hk
          --> k : ℕ × ℕ;  hk : k ∈ AB
          --> ⊢ ∑ i ∈ IJ k, ξ ⟨k.1, i.1⟩ ⟨k.2, i.2⟩ ^ 2 = ∑ x ∈ MJ, y x k * (y x k + e x k)
          rw [sum_congr (s₁ := MJ) rfl fun μ h => by rw [← eta μ h k hk, mul_sum], sum_comm]; sc i _
          --> i : ℕ × ℕ;  x✝ : i ∈ IJ k
          --> ⊢ ξ ⟨k.1, i.1⟩ ⟨k.2, i.2⟩ ^ 2 = ∑ x ∈ MJ, y x k * (c0 x ⟨k.1, i.1⟩ ⟨k.2, i.2⟩ * ξ ⟨k.1, i.1⟩ ⟨k.2, i.2⟩)
          rw [sq]; nth_rw 1 [xi]; rw [sum_mul]; scs; /-> x✝ : x✝¹ ∈ MJ  ⊢ c0 x✝¹ ⟨k.1, i.1⟩ ⟨k.2, i.2⟩ * y x✝¹ (⟨k.1, i.1⟩.fst, ⟨k.2, i.2⟩.fst) * ξ ⟨k.1, i.1⟩ ⟨k.2, i.2⟩ = y x✝¹ k * (c0 x✝¹ ⟨k.1, i.1⟩ ⟨k.2, i.2⟩ * ξ ⟨k.1, i.1⟩ ⟨k.2, i.2⟩) -/ ring
      _ ≤ ∑ μ ∈ MJ, ∑ k ∈ AB, (3/2*y μ k^2 + 1/2*e μ k^2) := sum_le_sum fun μ _ => sum_le_sum fun k _ => by linarith [sq_nonneg (y μ k-e μ k)]
      _ ≤ _ := by simp only [sum_add_distrib, ← mul_sum]; /-> ⊢ 3 / 2 * ∑ i ∈ MJ, ∑ i_1 ∈ AB, y i i_1 ^ 2 + 1 / 2 * ∑ i ∈ MJ, ∑ i_1 ∈ AB, e i i_1 ^ 2 ≤ 2 * ∑ μ ∈ MJ, ∑ k ∈ AB, y μ k ^ 2 -/ linarith only [b1, y0]
  have b3 : S4 P (fun p q r s => C 7 p r q s * (ξ p q * ξ r s)) ≤ S4 P (fun p q r s => C 5 p q r s * (ξ p q * ξ r s) + epw/2*(ξ p q^2+ξ r s^2)) := S4l fun p a q b r c s d => by
    --> p : O;  a : p ∈ P;  q : O;  b : q ∈ P;  r : O;  c : r ∈ P;  s : O;  d : s ∈ P
    --> ⊢ C 7 p r q s * (ξ p q * ξ r s) ≤ C 5 p q r s * (ξ p q * ξ r s) + epw / 2 * (ξ p q ^ 2 + ξ r s ^ 2)
    have : |C 7 p r q s - C 5 p q r s| ≤ epw := by
      rcases t9 _ (mP.1 a).1 _ (mP.1 a).2 _ (mP.1 b).1 _ (mP.1 b).2 _ (mP.1 c).1 _ (mP.1 c).2 _ (mP.1 d).1 _ (mP.1 d).2 with h | h
      --> h : Numerics.mk p.snd q.snd r.snd s.snd + Numerics.mk p.snd r.snd q.snd s.snd = 0
      · rw [Nat.add_eq_zero_iff] at h; /-> h : Numerics.mk p.snd q.snd r.snd s.snd = 0 ∧ Numerics.mk p.snd r.snd q.snd s.snd = 0 -/ simpa [C, CP, h] using e0
      --> h : |CP 7 p.fst p.snd r.fst r.snd q.fst q.snd s.fst s.snd - CP 5 p.fst p.snd q.fst q.snd r.fst r.snd s.fst s.snd| ≤ epw
      · exact h
    linarith only [mul_le_mul_of_nonneg_right (abs_le.1 this).1 (sq_nonneg (ξ p q-ξ r s)), mul_le_mul_of_nonneg_right (abs_le.1 this).2 (sq_nonneg (ξ p q+ξ r s))]
  have b4 : S4 P (fun p q r s => ξ p q^2+ξ r s^2) = 2*nP^2*∑ p ∈ P, ∑ q ∈ P, ξ p q^2 := by
    simp only [S4, sum_add_distrib, sum_const, nsmul_eq_mul, cP, ← mul_sum]; /-> ⊢ nP * (nP * ∑ i ∈ P, ∑ i_1 ∈ P, ξ i i_1 ^ 2) + nP * (nP * ∑ x ∈ P, ∑ x_1 ∈ P, ξ x x_1 ^ 2) = 2 * nP ^ 2 * ∑ x ∈ P, ∑ x_1 ∈ P, ξ x x_1 ^ 2 -/ ring
  rw [S4a, S4m, b4, Cq H K T (by omega)] at b3
  --> b3 : … ≤ ∑ μ ∈ MJ, ∑ t ∈ range nR, (∑ p ∈ P, ∑ q ∈ P, zz 5 μ t p q * ξ p q) ^ 2 + epw / 2 * (2 * nP ^ 2 * ∑ p ∈ P, ∑ q ∈ P, ξ p q ^ 2)
  have b5 (μ) (hμ : μ ∈ MJ) : ∑ t ∈ range nR, (∑ p ∈ P, ∑ q ∈ P, zz 5 μ t p q * ξ p q)^2 + (1/10^6+2*(epw*nP^2))*∑ k ∈ AB, y μ k^2 ≤ ∑ t ∈ range nR, x μ t^2 + 1000001*10^7*∑ k ∈ AB, e μ k^2 := by
    obtain ⟨f, g⟩ := t7.2.2 _ (mM.1 hμ).2
    --> f : ∑ s ∈ range nR, ∑ a ∈ range ns, ∑ b ∈ range ns, LL 5 μ.2 a b s ^ 2 ≤ 10 ^ 7
    --> g : psd nR fun s t => (if s = t then 1 else 0) - (1.000001 * ∑ u ∈ range nR, UL μ.2 u s * UL μ.2 u t + (1 / 10 ^ 6 + 2 * (epw * nP ^ 2)) * LG μ.2 s t)
    have zc (k) (hk : k = 4 ∨ k = 5) (s) (hs : s < nR) (t) (ht : t < nR) : (if cl μ.2 s ≠ cl μ.2 t then 0 else ∑ a ∈ range ns, ∑ b ∈ range ns, LL k μ.2 a b s * LL 4 μ.2 a b t) = ∑ a ∈ range ns, ∑ b ∈ range ns, LL k μ.2 a b s * LL 4 μ.2 a b t := by
      refine ite_eq_right_iff.2 fun h => (sum_eq_zero fun a ha => sum_eq_zero fun b hb => ?_).symm
      --> h : cl μ.2 s ≠ cl μ.2 t;  a : ℕ;  ha : a ∈ range ns;  b : ℕ;  hb : b ∈ range ns
      --> ⊢ LL k μ.2 a b s * LL 4 μ.2 a b t = 0
      rcases t7.2.1 _ (mM.1 hμ).2 s hs a (mem_range.1 ha) b (mem_range.1 hb) with e1 | e1
      --> e1 : cl μ.2 s = (sl a + sl b) % 2
      · rcases t7.2.1 _ (mM.1 hμ).2 t ht a (mem_range.1 ha) b (mem_range.1 hb) with e2 | e2
        --> e2 : cl μ.2 t = (sl a + sl b) % 2
        · exact (h (e1.trans e2.symm)).elim
        --> e2 : LL 4 μ.2 a b t = 0 ∧ LL 5 μ.2 a b t = 0
        · rw [e2.1, mul_zero]
      --> e1 : LL 4 μ.2 a b s = 0 ∧ LL 5 μ.2 a b s = 0
      · rcases hk with rfl | rfl
        --> ⊢ LL 4 μ.2 a b s * LL 4 μ.2 a b t = 0
        · rw [e1.1, zero_mul]
        --> ⊢ LL 5 μ.2 a b s * LL 4 μ.2 a b t = 0
        · rw [e1.2, zero_mul]
    have g := psd_congr (B := fun s t => (if s = t then (1:ℝ) else 0) - (1.000001 * (∑ u ∈ range nR, UL0 μ.2 u s * UL0 μ.2 u t) + (1/10^6+2*(epw*nP^2)) * ∑ a ∈ range ns, ∑ b ∈ range ns, LL 4 μ.2 a b s * LL 4 μ.2 a b t)) g fun s hs t ht => by
      --> s : ℕ;  hs : s < nR;  t : ℕ;  ht : t < nR
      --> ⊢ (if s = t then 1 else 0) - (1.000001 * ∑ u ∈ range nR, UL μ.2 u s * UL μ.2 u t + (1 / 10 ^ 6 + 2 * (epw * nP ^ 2)) * LG μ.2 s t) = (if s = t then 1 else 0) - (1.000001 * ∑ u ∈ range nR, UL0 μ.2 u s * UL0 μ.2 u t + (1 / 10 ^ 6 + 2 * (epw * nP ^ 2)) * ∑ a ∈ range ns, ∑ b ∈ range ns, LL 4 μ.2 a b s * LL 4 μ.2 a b t)
      have : ∑ u ∈ range nR, UL μ.2 u s * UL μ.2 u t = ∑ u ∈ range nR, UL0 μ.2 u s * UL0 μ.2 u t := by
        sc u hu; rw [UL, UL, zc 5 (.inr rfl) u (mem_range.1 hu) s hs, zc 5 (.inr rfl) u (mem_range.1 hu) t ht]; /-> u : ℕ;  hu : u ∈ range nR  ⊢ (∑ a ∈ range ns, ∑ b ∈ range ns, LL 5 μ.2 a b u * LL 4 μ.2 a b s) * ∑ a ∈ range ns, ∑ b ∈ range ns, LL 5 μ.2 a b u * LL 4 μ.2 a b t = UL0 μ.2 u s * UL0 μ.2 u t -/ rfl
      beta_reduce; rw [this, LG, zc 4 (.inl rfl) s hs t ht]
    --> g : psd nR fun s t => (if s = t then 1 else 0) - (1.000001 * ∑ u ∈ range nR, UL0 μ.2 u s * UL0 μ.2 u t + (1 / 10 ^ 6 + 2 * (epw * nP ^ 2)) * ∑ a ∈ range ns, ∑ b ∈ range ns, LL 4 μ.2 a b s * LL 4 μ.2 a b t)
    have f := frob (s := range nR) (t := AB) (c := 10^7) (fun s k => LL 5 μ.2 k.1 k.2 s) (by simp only [AB, sum_product]; exact f.trans (by norm_num)) (e μ)
    --> f : ∑ i ∈ range nR, (∑ j ∈ AB, LL 5 μ.2 j.1 j.2 i * e μ j) ^ 2 ≤ 10 ^ 7 * ∑ j ∈ AB, e μ j ^ 2
    have g := quad_le g (x μ)
    --> g : quad nR (fun i j => 1.000001 * ∑ u ∈ range nR, UL0 μ.2 u i * UL0 μ.2 u j + (1 / 10 ^ 6 + 2 * (epw * nP ^ 2)) * ∑ a ∈ range ns, ∑ b ∈ range ns, LL 4 μ.2 a b i * LL 4 μ.2 a b j) (x μ) ≤ quad nR (fun i j => if i = j then 1 else 0) (x μ)
    have q2 := qg AB nR (fun k => LL 4 μ.2 k.1 k.2) (x μ)
    --> q2 : quad nR (fun a b => ∑ i ∈ AB, LL 4 μ.2 i.1 i.2 a * LL 4 μ.2 i.1 i.2 b) (x μ) = ∑ i ∈ AB, (∑ a ∈ range nR, x μ a * LL 4 μ.2 i.1 i.2 a) ^ 2
    conv_lhs at q2 => simp only [AB, sum_product]
    --> q2 : quad nR (fun a b => ∑ x ∈ range ns, ∑ x_1 ∈ range ns, LL 4 μ.2 x x_1 a * LL 4 μ.2 x x_1 b) (x μ) = …
    rw [quad_add, quad_mul, quad_mul, quad_diagonal, q2, qg] at g; simp only [one_mul, ← hy] at g
    --> g : 1.000001 * ∑ i ∈ range nR, (∑ a ∈ range nR, x μ a * UL0 μ.2 i a) ^ 2 + (1 / 10 ^ 6 + 2 * (epw * nP ^ 2)) * ∑ x ∈ AB, y μ x ^ 2 ≤ ∑ x_1 ∈ range nR, x μ x_1 ^ 2
    have h (t) : ∑ p ∈ P, ∑ q ∈ P, zz 5 μ t p q * ξ p q = ∑ a ∈ range nR, x μ a * UL0 μ.2 t a + ∑ k ∈ AB, LL 5 μ.2 k.1 k.2 t * e μ k := by
      have : ∑ a ∈ range nR, x μ a * UL0 μ.2 t a = ∑ k ∈ AB, LL 5 μ.2 k.1 k.2 t * y μ k := by
        symm; simp only [hy, UL0, AB, sum_product, mul_sum]; rw [comm3]; scs; /-> x✝⁴ : x✝⁵ ∈ range nR;  x✝² : x✝³ ∈ range ns;  x✝ : x✝¹ ∈ range ns  ⊢ LL 5 μ.2 x✝³ x✝¹ t * (x μ x✝⁵ * LL 4 μ.2 x✝³ x✝¹ x✝⁵) = x μ x✝⁵ * (LL 5 μ.2 x✝³ x✝¹ t * LL 4 μ.2 x✝³ x✝¹ x✝⁵) -/ ring
      rw [this, PP, ← sum_add_distrib]; sc k hk; rw [← mul_add, ← eta μ hμ k hk, mul_sum]; simp only [zz]; scs; /-> k : ℕ × ℕ;  hk : k ∈ AB;  x✝ : x✝¹ ∈ IJ k  ⊢ c0 μ ⟨k.1, x✝¹.1⟩ ⟨k.2, x✝¹.2⟩ * LL 5 μ.2 k.1 k.2 t * ξ ⟨k.1, x✝¹.1⟩ ⟨k.2, x✝¹.2⟩ = LL 5 μ.2 k.1 k.2 t * (c0 μ ⟨k.1, x✝¹.1⟩ ⟨k.2, x✝¹.2⟩ * ξ ⟨k.1, x✝¹.1⟩ ⟨k.2, x✝¹.2⟩) -/ ring
    have i (a b : ℕ → ℝ) : ∑ t ∈ range nR, (a t+b t)^2 ≤ 1000001/1000000*∑ t ∈ range nR, a t^2 + 1000001*∑ t ∈ range nR, b t^2 := by
      simp only [mul_sum, ← sum_add_distrib]; /-> ⊢ ∑ t ∈ range nR, (a t + b t) ^ 2 ≤ ∑ x ∈ range nR, (1000001 / 1000000 * a x ^ 2 + 1000001 * b x ^ 2) -/ exact sum_le_sum fun t _ => by linarith [sq_nonneg (a t-1000000*b t)]
    simp only [h]; refine (add_le_add (i _ _) le_rfl).trans ?_
    --> ⊢ 1000001 / 1000000 * ∑ t ∈ range nR, (∑ a ∈ range nR, x μ a * UL0 μ.2 t a) ^ 2 + 1000001 * ∑ t ∈ range nR, (∑ k ∈ AB, LL 5 μ.2 k.1 k.2 t * e μ k) ^ 2 + … ≤ …
    push_cast at g; linarith only [f, g]
  have b5 := sum_le_sum b5
  --> b5 : ∑ i ∈ MJ, (∑ t ∈ range nR, (∑ p ∈ P, ∑ q ∈ P, zz 5 i t p q * ξ p q) ^ 2 + (1 / 10 ^ 6 + 2 * (epw * nP ^ 2)) * ∑ k ∈ AB, y i k ^ 2) ≤ ∑ i ∈ MJ, (∑ t ∈ range nR, x i t ^ 2 + 1000001 * 10 ^ 7 * ∑ k ∈ AB, e i k ^ 2)
  simp only [sum_add_distrib, ← mul_sum] at b5
  --> b5 : ∑ x ∈ MJ, ∑ t ∈ range nR, (∑ p ∈ P, ∑ q ∈ P, zz 5 x t p q * ξ p q) ^ 2 + (1 / 10 ^ 6 + 2 * (epw * nP ^ 2)) * ∑ i ∈ MJ, ∑ k ∈ AB, y i k ^ 2 ≤ ∑ x_1 ∈ MJ, ∑ t ∈ range nR, x x_1 t ^ 2 + 1000001 * 10 ^ 7 * ∑ i ∈ MJ, ∑ k ∈ AB, e i k ^ 2
  linarith only [b1, b3, b5, y0, mul_le_mul_of_nonneg_left b2 (mul_nonneg e0 (sq_nonneg nP))]
lemma link1 {u : Config 2 → ℝ} (hu : Rapid u) : S4 P (fun p q r s => C 4 p q r s * ((∫ y, ph p (y 0) * ph q (y 1) * u y) * ∫ y, ph r (y 0) * ph s (y 1) * u y)) ≤ ∫ y, Rp (y 0) (y 1) * u y^2 := by
  have ha := H.1.1
  --> ha : 0 < a0
  obtain ⟨w, hw⟩ : ∃ w : O → O → ℝ, ∀ p q, ∫ y, ph p (y 0) * ph q (y 1) * u y = w p q := ⟨_, fun _ _ => rfl⟩
  obtain ⟨x, hx⟩ : ∃ x : ℕ × ℕ → ℕ → ℝ, ∀ μ t, ∑ p ∈ P, ∑ q ∈ P, zz 4 μ t p q * w p q = x μ t := ⟨_, fun _ _ => rfl⟩
  obtain ⟨ξ, hξ⟩ : ∃ ξ : O → O → ℝ, ∀ p q, ξ p q = ∑ μ ∈ MJ, ∑ t ∈ range nR, x μ t * zz 4 μ t p q := ⟨_, fun _ _ => rfl⟩
  simp only [hw, Cq H K T (show 4 < 6 by omega), hx]
  --> ⊢ ∑ x_1 ∈ MJ, ∑ x_2 ∈ range nR, x x_1 x_2 ^ 2 ≤ ∫ (y : Config 2), Rp (y 0) (y 1) * u y ^ 2
  have A := alg H K T x (fun μ hμ h t => by
    --> μ : ℕ × ℕ;  hμ : μ ∈ MJ;  h : ¬μ.1 < 2 * μ.2 + 1;  t : ℕ  ⊢ x μ t = 0
    rw [← hx]; refine sum_eq_zero fun p a => sum_eq_zero fun q b => ?_
    --> p : O;  a : p ∈ P;  q : O;  b : q ∈ P  ⊢ zz 4 μ t p q * w p q = 0
    simp [zz, c0, (T.2.2.1.1 _ (mM.1 hμ).1 _ (mM.1 hμ).2).resolve_left h _ (l9 H K T a) _ (i17 H K T a) _ (l9 H K T b) _ (i17 H K T b)]) ξ hξ
  --> A : (S4 P fun p q r s => C 7 p r q s * (ξ p q * ξ r s)) ≤ ∑ μ ∈ MJ, ∑ t ∈ range nR, x μ t ^ 2
  have rp (k : O × O) := (rph ha k.1).pair (rph ha k.2)
  --> rp : ∀ (k : O × O), Rapid fun x => ph k.1 (x 0) * ph k.2 (x 1)
  have rf := Rapid.sum (P ×ˢ P) fun k _ => (rp k).const_mul (ξ k.1 k.2)
  --> rf : Rapid fun x => ∑ i ∈ P ×ˢ P, ξ i.1 i.2 * (ph i.1 (x 0) * ph i.2 (x 1))
  have sw := sK ha (t := 1) (by omega) (0 : Fin 2) 1
  --> sw : Slow fun x => KK 1 (x 0) (x 1)
  have pt : ∀ᵐ y : Config 2, 0 < KK 1 (y 0) (y 1) ∧ 1 ≤ Rp (y 0) (y 1) * KK 1 (y 0) (y 1) := ae_distinct.mono fun y h => by
    --> y : Config 2;  h : ∀ (i j : Fin 2), i ≠ j → y i ≠ y j
    --> ⊢ 0 < KK 1 (y 0) (y 1) ∧ 1 ≤ Rp (y 0) (y 1) * KK 1 (y 0) (y 1)
    rw [Rp, KKe H.2.1.2.1, KKe (by rw [H.2.1.1]; /-> ⊢ 9 ≤ 17 -/ omega)]
    --> ⊢ 0 < Kr 1 ‖y 0‖ ‖y 1‖ (inner ℝ (nr (y 0)) (nr (y 1))) ∧ 1 ≤ (1 / ‖y 0 - y 1‖ + tau * (‖y 0‖ ^ 2 + ‖y 1‖ ^ 2) - 2 * Kr 0 ‖y 0‖ ‖y 1‖ (inner ℝ (nr (y 0)) (nr (y 1))) - fr 2 0 0 ‖y 0‖ - fr 2 0 0 ‖y 1‖) * Kr 1 ‖y 0‖ ‖y 1‖ (inner ℝ (nr (y 0)) (nr (y 1)))
    refine pairpt H (norm_nonneg _) (norm_nonneg _) (by simpa [nrn] using abs_real_inner_le_norm (nr (y 0)) (nr (y 1))) (norm_sub_pos_iff.2 (h 0 1 (by decide))) ?_
    --> ⊢ ‖y 0 - y 1‖ ^ 2 = ‖y 0‖ ^ 2 + ‖y 1‖ ^ 2 - 2 * ‖y 0‖ * ‖y 1‖ * inner ℝ (nr (y 0)) (nr (y 1))
    have := congrArg₂ (inner ℝ) (nrs (y 0)) (nrs (y 1))
    --> this : inner ℝ (‖y 0‖ • nr (y 0)) (‖y 1‖ • nr (y 1)) = inner ℝ (y 0) (y 1)
    rw [real_inner_smul_left, real_inner_smul_right] at this; rw [norm_sub_sq_real, ← this]; /-> this : ‖y 0‖ * (‖y 1‖ * inner ℝ (nr (y 0)) (nr (y 1))) = inner ℝ (y 0) (y 1)  ⊢ ‖y 0‖ ^ 2 - 2 * (‖y 0‖ * (‖y 1‖ * inner ℝ (nr (y 0)) (nr (y 1)))) + ‖y 1‖ ^ 2 = … -/ ring
  have h := inn pt ((wR ha 0 1).mul_rapid (hu.pow 2)).integrable ((rf.pow 2).slow_mul sw).integrable (rf.mul_slow hu.slow).integrable
  --> h : 2 * ∫ (x : Config 2), (∑ i ∈ P ×ˢ P, ξ i.1 i.2 * (ph i.1 (x 0) * ph i.2 (x 1))) * u x ≤ (∫ (x : Config 2), Rp (x 0) (x 1) * u x ^ 2) + ∫ (x : Config 2), KK 1 (x 0) (x 1) * (∑ i ∈ P ×ˢ P, ξ i.1 i.2 * (ph i.1 (x 0) * ph i.2 (x 1))) ^ 2
  rw [ilin _ _ _ _ fun k => ((rp k).mul_slow hu.slow).integrable, isq _ _ _ _ fun i j => (((rp i).mul_slow (rp j).slow).slow_mul sw).integrable] at h
  --> h : 2 * ∑ i ∈ P ×ˢ P, ξ i.1 i.2 * ∫ (x : Config 2), ph i.1 (x 0) * ph i.2 (x 1) * u x ≤ … + ∑ i ∈ P ×ˢ P, ∑ j ∈ P ×ˢ P, (ξ i.1 i.2 * ∫ (x : Config 2), KK 1 (x 0) (x 1) * (ph i.1 (x 0) * ph i.2 (x 1) * (ph j.1 (x 0) * ph j.2 (x 1)))) * ξ j.1 j.2
  simp only [sum_product, hw] at h
  --> h : 2 * ∑ x ∈ P, ∑ x_1 ∈ P, ξ x x_1 * w x x_1 ≤ … + ∑ x ∈ P, ∑ x_1 ∈ P, ∑ x_2 ∈ P, ∑ x_3 ∈ P, (ξ x x_1 * ∫ (x_4 : Config 2), KK 1 (x_4 0) (x_4 1) * (ph x (x_4 0) * ph x_1 (x_4 1) * (ph x_2 (x_4 0) * ph x_3 (x_4 1)))) * ξ x_2 x_3
  have key {a b x y r : ℝ} (h : 2*a ≤ r+b) (e : a = x) (k : b = y) (l : y ≤ x) : x ≤ r := by linarith
  refine key h ?_ ?_ A
  --> ⊢ ∑ x ∈ P, ∑ x_1 ∈ P, ξ x x_1 * w x x_1 = ∑ x_1 ∈ MJ, ∑ x_2 ∈ range nR, x x_1 x_2 ^ 2
  · simp only [hξ, sum_mul]; rw [comm4]; /-> ⊢ ∑ c ∈ MJ, ∑ d ∈ range nR, ∑ a ∈ P, ∑ b ∈ P, x c d * zz 4 c d a b * w a b = … -/ simp only [mul_assoc, ← mul_sum, hx, sq]
  --> ⊢ ∑ x ∈ P, ∑ x_1 ∈ P, ∑ x_2 ∈ P, ∑ x_3 ∈ P, (ξ x x_1 * ∫ (x_4 : Config 2), KK 1 (x_4 0) (x_4 1) * (ph x (x_4 0) * ph x_1 (x_4 1) * (ph x_2 (x_4 0) * ph x_3 (x_4 1)))) * ξ x_2 x_3 = S4 P fun p q r s => C 7 p r q s * (ξ p q * ξ r s)
  · unfold S4; sc p a; sc q b; sc r c; sc s d; rw [C7 H K T a b c d]; /-> p : O;  a : p ∈ P;  q : O;  b : q ∈ P;  r : O;  c : r ∈ P;  s : O;  d : s ∈ P  ⊢ ξ p q * C 7 p r q s * ξ r s = (fun p q r s => C 7 p r q s * (ξ p q * ξ r s)) p q r s -/ ring
lemma link {ψ : Config 12 → ℝ} (hψ : Test ψ) (hP : Pauli 6 ψ) : S4 P (fun p q r s => C 4 p q r s * Ga (Fock.embed 6 ψ) (ph p) (ph q) (ph r) (ph s)) ≤ ∑ i, ∑ j ∈ univ.erase i, ∫ x, Rp (x i) (x j) * ψ x^2 := by
  have ha := H.1.1; have r := hψ.trial.rapid; have f := rph ha
  --> ha : 0 < a0;  r : Rapid ψ;  f : ∀ (p : O), Rapid (ph p)
  simp only [Ga_e hP r (f _) (f _) (f _) (f _), mul_sum, S4sum]
  --> ⊢ (∑ x, ∑ k ∈ univ.erase x, S4 P fun p q r s => C 4 p q r s * rdm₂ ψ x k (fun y => ph p (y 0) * ph q (y 1)) fun y => ph r (y 0) * ph s (y 1)) ≤ …
  refine sum_le_sum fun i _ => sum_le_sum fun j hj => ?_
  --> i : Fin 12;  x✝ : i ∈ univ;  j : Fin 12;  hj : j ∈ univ.erase i
  --> ⊢ (S4 P fun p q r s => C 4 p q r s * rdm₂ ψ i j (fun y => ph p (y 0) * ph q (y 1)) fun y => ph r (y 0) * ph s (y 1)) ≤ …
  have inj := Slice.injective_pair (ne_of_mem_erase hj).symm
  --> inj : Function.Injective ![i, j]
  have := (Slice.Lifts.sum P fun p _ => Slice.Lifts.sum P fun q _ => Slice.Lifts.sum P fun a _ => Slice.Lifts.sum P fun b _ => ((Slice.several _ inj).lifts_overlaps r ((f p).pair (f q)).weight ((f a).pair (f b)).weight).const_mul (C 4 p q a b)).le ((Slice.several _ inj).lifts_mean r (wR ha 0 1)) fun x => link1 H K T ((Slice.several _ inj).test hψ x).trial.rapid
  --> this : (∑ a ∈ P, ∑ a_1 ∈ P, ∑ a_2 ∈ P, ∑ a_3 ∈ P, C 4 a a_1 a_2 a_3 * (Slice.several ![i, j] inj).rdm ψ (fun x => ph a (x 0) * ph a_1 (x 1)) fun x => ph a_2 (x 0) * ph a_3 (x 1)) ≤ ∫ (x : Config 12), Rp ((Slice.several ![i, j] inj).get x 0) ((Slice.several ![i, j] inj).get x 1) * ψ x ^ 2
  simp only [Slice.pair_rdm] at this; /-> this : (∑ x ∈ P, ∑ x_1 ∈ P, ∑ x_2 ∈ P, ∑ x_3 ∈ P, C 4 x x_1 x_2 x_3 * rdm₂ ψ i j (fun x_4 => ph x (x_4 0) * ph x_1 (x_4 1)) fun x => ph x_2 (x 0) * ph x_3 (x 1)) ≤ … -/ exact this
def gf (p : O) := Ff (sl p.1) p.2 (ns+p.1)
lemma Gye (g) : Gy g = ∑ p ∈ P, ∑ q ∈ P, (if sl p.1 = sl q.1 ∧ p.2 = q.2 then y1 p.1 q.1 else 0) * g (ph p) (ph q) - 2*∑ p ∈ P, g (ph p) (gf p) := by
  have e {a} (h : a ∈ range ns) (i) : Ff (sl a) i a = ph ⟨a,i⟩ := by
    ext x; unfold Ff Rf ph Fc Fe RY; simp only [mem_range.1 h, if_true, Nat.cast_one, one_mul]
    --> x : Space
    --> ⊢ PG 60 (fun i => ∑ j ∈ range 18, if i = j then oc a j else 0) a0 ‖x‖ * Yn (sl a) i x = Ro a ‖x‖ * Yn (sl a) i x
    rw [scat _ _ (fun j => j) (by simp only [mem_range]; omega)]; /-> ⊢ (∑ j ∈ range 18, oc a j * ‖x‖ ^ j) * rexp (-a0 * ‖x‖ ^ 2) * Yn (sl a) i x = Ro a ‖x‖ * Yn (sl a) i x -/ rfl
  rw [Gy, sum_comm, mul_sum, ← sum_sub_distrib]; simp only [P, AA, sum_sigma]; sc a ha
  --> a : ℕ;  ha : a ∈ range ns
  --> ⊢ ∑ x ∈ range 18, ∑ x_1 ∈ range (2 * x + 1), (∑ x_2 ∈ range ns, (if sl a = x ∧ sl x_2 = x then y1 a x_2 else 0) * g (Ff x x_1 a) (Ff x x_1 x_2) + (if sl a = x then -2 else 0) * g (Ff x x_1 a) (Ff x x_1 (ns + a))) = ∑ x ∈ range (2 * sl a + 1), (∑ x_1 ∈ range ns, ∑ x_2 ∈ range (2 * sl x_1 + 1), (if sl a = sl x_1 ∧ x = x_2 then y1 a x_1 else 0) * g (ph ⟨a, x⟩) (ph ⟨x_1, x_2⟩) - 2 * g (ph ⟨a, x⟩) (gf ⟨a, x⟩))
  rw [sum_eq_single_of_mem (sl a) (mem_range.2 (by have := (K.1 a (mem_range.1 ha)).1; omega)) fun l _ h => by simp [h.symm]]; sc i hi
  --> i : ℕ;  hi : i ∈ range (2 * sl a + 1)
  --> ⊢ ∑ x ∈ range ns, (if sl a = sl a ∧ sl x = sl a then y1 a x else 0) * g (Ff (sl a) i a) (Ff (sl a) i x) + (if sl a = sl a then -2 else 0) * g (Ff (sl a) i a) (Ff (sl a) i (ns + a)) = ∑ x ∈ range ns, ∑ x_1 ∈ range (2 * sl x + 1), (if sl a = sl x ∧ i = x_1 then y1 a x else 0) * g (ph ⟨a, i⟩) (ph ⟨x, x_1⟩) - 2 * g (ph ⟨a, i⟩) (gf ⟨a, i⟩)
  rw [if_pos rfl, e ha, sub_eq_add_neg, neg_mul]; congr 1; sc b hb
  --> b : ℕ;  hb : b ∈ range ns
  --> ⊢ (if sl a = sl a ∧ sl b = sl a then y1 a b else 0) * g (ph ⟨a, i⟩) (Ff (sl a) i b) = ∑ x ∈ range (2 * sl b + 1), (if sl a = sl b ∧ i = x then y1 a b else 0) * g (ph ⟨a, i⟩) (ph ⟨b, x⟩)
  by_cases h : sl a = sl b
  --> h : sl a = sl b
  · rw [h] at hi; /-> hi : i ∈ range (2 * sl b + 1) -/ simp only [h, true_and, if_true, ite_mul, zero_mul, sum_ite_eq, hi, e hb]
  --> h : ¬sl a = sl b
  · simp [h, Ne.symm h]
def v1 (J n M : ℕ) := RY (PG 40 (fc 0 J n) a0) J M
lemma gfe {p} (hp : p ∈ P) : gf p = fun y => ∑ t ∈ range 9 ×ˢ range (nn 0) ×ˢ range 33 ×ˢ P, (c1 (t.2.2.1,t.1) p t.2.2.2 * zp t.1 t.2.1 p.1 t.2.2.2.1) * (v1 t.1 t.2.1 t.2.2.1 y * ph t.2.2.2 y) := by
  have h := mP.1 hp
  --> h : p.fst < ns ∧ p.snd < 2 * sl p.fst + 1
  have e (r) : Rf (sl p.1) (ns+p.1) r = ∑ J ∈ range 9, ∑ n ∈ range (nn 0), ∑ b ∈ range ns, zp J n p.1 b * kap p.1 J b * (PG 40 (fc 0 J n) a0 r * Ro b r) := by
    have := scat (range 40 ×ˢ range 18) (fun k => g2 p.1 k.1 k.2) (fun k => k.1+k.2) (by simp only [mem_product, mem_range]; omega) ((2:ℕ)*a0) r
    --> this : PG 60 (fun i => ∑ j ∈ range 40 ×ˢ range 18, if i = j.1 + j.2 then g2 p.fst j.1 j.2 else 0) (↑2 * a0) r = (∑ j ∈ range 40 ×ˢ range 18, g2 p.fst j.1 j.2 * r ^ (j.1 + j.2)) * rexp (-(↑2 * a0) * r ^ 2)
    simp only [sum_product] at this
    --> this : PG 60 (fun i => ∑ x ∈ range 40, ∑ x_1 ∈ range 18, if i = x + x_1 then g2 p.fst x x_1 else 0) (↑2 * a0) r = (∑ x ∈ range 40, ∑ x_1 ∈ range 18, g2 p.fst x x_1 * r ^ (x + x_1)) * rexp (-(↑2 * a0) * r ^ 2)
    unfold Rf Fc Fe; simp only [show ¬ ns+p.1 < ns by omega, show ns+p.1 < ns+ns by omega, if_true, if_false, Nat.add_sub_cancel_left, this]
    --> ⊢ (∑ x ∈ range 40, ∑ x_1 ∈ range 18, g2 p.fst x x_1 * r ^ (x + x_1)) * rexp (-(↑2 * a0) * r ^ 2) = …
    simp only [g2, Ro, PG, sum_mul]; rw [comm4]; sc J _; sc n _; rw [comm3]; simp only [mul_sum, Nat.cast_ofNat, two_mul, neg_add, add_mul, exp_add]; scs; /-> J : ℕ;  x✝⁷ : J ∈ range 9;  n : ℕ;  x✝⁶ : n ∈ range (nn 0);  x✝⁵ : ℕ;  x✝⁴ : x✝⁵ ∈ range ns;  x✝³ : ℕ;  x✝² : x✝³ ∈ range 40;  x✝¹ : ℕ;  x✝ : x✝¹ ∈ range 18  ⊢ zp J n p.fst x✝⁵ * kap p.fst J x✝⁵ * (fc 0 J n x✝³ * oc x✝⁵ x✝¹) * r ^ (x✝³ + x✝¹) * (rexp (-a0 * r ^ 2) * rexp (-a0 * r ^ 2)) = zp J n p.fst x✝⁵ * kap p.fst J x✝⁵ * (fc 0 J n x✝³ * r ^ x✝³ * rexp (-a0 * r ^ 2) * (oc x✝⁵ x✝¹ * r ^ x✝¹ * rexp (-a0 * r ^ 2))) -/ ring
  ext y; simp only [gf, Ff, RY, e, sum_product, sum_mul, P, sum_sigma]; sc J hJ; sc n _; rw [sum_comm]; sc b hb
  --> y : Space;  J : ℕ;  hJ : J ∈ range 9;  n : ℕ;  x✝ : n ∈ range (nn 0);  b : ℕ;  hb : b ∈ range ns
  --> ⊢ zp J n p.fst b * kap p.fst J b * (PG 40 (fc 0 J n) a0 ‖y‖ * Ro b ‖y‖) * Yn (sl p.fst) p.snd y = ∑ x ∈ range 33, ∑ x_1 ∈ range (2 * sl b + 1), c1 (x, J) p ⟨b, x_1⟩ * zp J n p.fst b * (v1 J n x y * ph ⟨b, x_1⟩ y)
  have := contract (l9 H K T hp) (K.1 b (mem_range.1 hb)).1 (mem_range.1 hJ) h.2 (nrn y)
  --> this : ∑ k ∈ range 33, ∑ j ∈ range (2 * sl b + 1), gaunt (sl p.fst) p.snd (sl b) j k J * (Y (sl b) j (nr y) * Y J k (nr y)) = (∑ k ∈ range 33, ∑ j ∈ range (2 * sl b + 1), gaunt (sl p.fst) 0 (sl b) j k J ^ 2) * Y (sl p.fst) p.snd (nr y)
  rw [← kap.eq_1] at this
  --> this : … = kap p.fst J b * Y (sl p.fst) p.snd (nr y)
  rw [mul_right_comm _ (kap _ _ _), mul_assoc _ (kap _ _ _), Yn, ← this]; simp only [mul_sum, v1, ph, RY, Yn, c1]; scs; /-> x✝² : x✝³ ∈ range 33;  x✝ : x✝¹ ∈ range (2 * sl b + 1)  ⊢ zp J n p.fst b * … * (gaunt (sl p.fst) p.snd (sl b) x✝¹ x✝³ J * (Y (sl b) x✝¹ (nr y) * Y J x✝³ (nr y))) = gaunt (sl p.fst) p.snd (sl b) x✝¹ x✝³ J * zp J n p.fst b * (PG 40 (fc 0 J n) a0 ‖y‖ * Y J x✝³ (nr y) * (Ro b ‖y‖ * Y (sl b) x✝¹ (nr y))) -/ ring
lemma Vall {ψ : Config 12 → ℝ} (hψ : Rapid ψ) (hP : Pauli 6 ψ) : 0 ≤ (∫ x, (∑ i, ∑ j, KK 0 (x i) (x j)) * ψ x^2) + 2*(∑ p ∈ P, ga (Fock.embed 6 ψ) (ph p) (gf p)) + S4 P fun p q r s => C 6 p q r s * inner ℝ (Ev (Fock.embed 6 ψ) (ph p) (ph q)) (Ev (Fock.embed 6 ψ) (ph r) (ph s)) := by
  have ha := H.1.1
  --> ha : 0 < a0
  have rv (J n M) : Rapid (v1 J n M) := rRY _ _ _ _ ha
  have := sum_nonneg (s := range 9) fun J hJ => sum_nonneg (s := range (nn 0)) fun n hn => sum_nonneg (s := range 33) fun M _ =>
    Vc P (rph ha) (z := fun p q => c1 (M,J) p q * zp J n p.1 q.1) (fun p a q b => by
      --> J : ℕ;  hJ : J ∈ range 9;  n : ℕ;  hn : n ∈ range (nn 0);  M : ℕ;  x✝ : M ∈ range 33;  p : O
      --> a : p ∈ P;  q : O;  b : q ∈ P
      --> ⊢ c1 (M, J) q p * zp J n q.fst p.fst = -(c1 (M, J) p q * zp J n p.fst q.fst)
      have hJ : J < 17 := by rw [mem_range] at hJ; /-> hJ : J < 9 -/ omega
      simp only [c1, zp, ← gaunte (l9 H K T a) (l9 H K T b) hJ, ← gaunte (l9 H K T b) (l9 H K T a) hJ, mul_comm (Y (sl p.1) _ _)]; ring) hP hψ (f0 0 J n * Y 0 M 0) (rv J n M)
  refine this.trans_eq ?_
  have sp (f g h : ℕ → ℕ → ℕ → ℝ) (a b c) : ∑ i ∈ range a, ∑ j ∈ range b, ∑ k ∈ range c, (f i j k+2*g i j k+h i j k) = (∑ t ∈ range a ×ˢ range b ×ˢ range c, f t.1 t.2.1 t.2.2) + 2*(∑ i ∈ range a, ∑ j ∈ range b, ∑ k ∈ range c, g i j k) + ∑ i ∈ range a, ∑ j ∈ range b, ∑ k ∈ range c, h i j k := by simp only [sum_add_distrib, mul_sum, sum_product]
  rw [sp]; refine congrArg₂ (·+·) (congrArg₂ (·+2*·) ?_ ?_) ?_
  --> ⊢ ∑ t ∈ range 9 ×ˢ range (nn 0) ×ˢ range 33, ∫ (x : Config 12), (∑ i, (f0 0 t.1 t.2.1 * Y 0 t.2.2 0 + v1 t.1 t.2.1 t.2.2 (x i))) ^ 2 * ψ x ^ 2 = ∫ (x : Config 12), …
  · rw [← integral_finsetSum _ fun t _ => by have := (rv t.1 t.2.1 t.2.2).slow; generalize v1 t.1 t.2.1 t.2.2 = f at this; /-> t : ℕ × ℕ × ℕ;  x✝ : t ∈ range 9 ×ˢ range (nn 0) ×ˢ range 33;  f : Space → ℝ;  this : Slow f  ⊢ Integrable (fun x => (∑ i, (f0 0 t.1 t.2.1 * Y 0 t.2.2 0 + f (x i))) ^ 2 * ψ x ^ 2) volume -/ fun_prop]
    --> ⊢ ∫ (a : Config 12), ∑ i ∈ range 9 ×ˢ range (nn 0) ×ˢ range 33, (∑ i_1, (f0 0 i.1 i.2.1 * Y 0 i.2.2 0 + v1 i.1 i.2.1 i.2.2 (a i_1))) ^ 2 * ψ a ^ 2 = …
    congr 1; ext x; rw [← sum_mul]; congr 1; symm
    --> x : Config 12
    --> ⊢ ∑ i, ∑ j, KK 0 (x i) (x j) = ∑ i ∈ range 9 ×ˢ range (nn 0) ×ˢ range 33, (∑ i_1, (f0 0 i.1 i.2.1 * Y 0 i.2.2 0 + v1 i.1 i.2.1 i.2.2 (x i_1))) ^ 2
    simp only [KK, H.2.1.1, sum_product]; rw [comm4]; sc J hJ; sc n hn; rw [comm3]; sc M _
    --> J : ℕ;  hJ : J ∈ range 9;  n : ℕ;  hn : n ∈ range (nn 0);  M : ℕ;  x✝ : M ∈ range 33
    --> ⊢ ∑ a, ∑ b, sg 0 J n * (vf 0 J n M (x a) * vf 0 J n M (x b)) = (∑ x_1, (f0 0 J n * Y 0 M 0 + v1 J n M (x x_1))) ^ 2
    rw [mem_range] at hJ hn
    --> hJ : J < 9;  hn : n < nn 0
    have e (y) : vf 0 J n M y = f0 0 J n * Y 0 M 0 + v1 J n M y := by
      simp only [vf, v1, RY, fr, add_mul]; congr 1
      --> ⊢ f0 0 J n * Yn J M y = f0 0 J n * Y 0 M 0
      rcases K.2.1.1 J hJ n hn with h | rfl; simp [h]; /-> hJ : 0 < 9  ⊢ f0 0 0 n * Yn 0 M y = f0 0 0 n * Y 0 M 0 -/ rw [Yn, Y0]
    simp only [(K.2.1.2 J hJ n hn).2, one_mul, e, sq, sum_mul_sum]
  --> ⊢ (∑ i ∈ range 9, ∑ j ∈ range (nn 0), ∑ k ∈ range 33, ∑ p ∈ P, ∑ q ∈ P, c1 (k, i) p q * zp i j p.fst q.fst * ga (Fock.embed 6 ψ) (ph p) fun y => v1 i j k y * ph q y) = …
  · rw [sum_congr rfl fun J _ => comm3 _ _ P _, sum_comm]; sc p hp
    --> p : O;  hp : p ∈ P
    --> ⊢ (∑ x ∈ range 9, ∑ a ∈ range (nn 0), ∑ b ∈ range 33, ∑ q ∈ P, c1 (b, x) p q * zp x a p.fst q.fst * ga (Fock.embed 6 ψ) (ph p) fun y => v1 x a b y * ph q y) = ga (Fock.embed 6 ψ) (ph p) (gf p)
    rw [gfe H K T hp, ga_sum _ _ _ fun t => (rv _ _ _).mul_slow (rph ha _).slow]; /-> ⊢ … = ∑ a ∈ range 9 ×ˢ range (nn 0) ×ˢ range 33 ×ˢ P, c1 (a.2.2.1, a.1) p a.2.2.2 * zp a.1 a.2.1 p.fst a.2.2.2.fst * ga (Fock.embed 6 ψ) (ph p) fun x => v1 a.1 a.2.1 a.2.2.1 x * ph a.2.2.2 x -/ simp only [sum_product]
  --> ⊢ (∑ i ∈ range 9, ∑ j ∈ range (nn 0), ∑ k ∈ range 33, S4 P fun p q r s => c1 (k, i) p q * zp i j p.fst q.fst * (c1 (k, i) r s * zp i j r.fst s.fst) * …) = S4 P fun p q r s => C 6 p q r s * inner ℝ (Ev (Fock.embed 6 ψ) (ph p) (ph q)) (Ev (Fock.embed 6 ψ) (ph r) (ph s))
  · simp only [← S4sum]; /-> ⊢ (S4 P fun p q r s => ∑ k ∈ range 9, ∑ k_1 ∈ range (nn 0), ∑ k_2 ∈ range 33, c1 (k_2, k) p q * zp k k_1 p.fst q.fst * (c1 (k_2, k) r s * zp k k_1 r.fst s.fst) * …) = … -/ exact S4c fun p a q b r c s d => by simp only [C6 H K T a b c d, sum_mul]
lemma sos {Ψ : Fock} (hΨ : inner ℝ Ψ Ψ = 1) : S4 P (fun p q r s => C 6 p q r s * inner ℝ (Ev Ψ (ph p) (ph q)) (Ev Ψ (ph r) (ph s))) + ∑ p ∈ P, ∑ q ∈ P, (if sl p.1 = sl q.1 ∧ p.2 = q.2 then y1 p.1 q.1 else 0) * ga Ψ (ph p) (ph q) ≤
    S4 P (fun p q r s => C 4 p q r s * Ga Ψ (ph p) (ph q) (ph r) (ph s))/2 + (12*EN - 12*cs - lowE) := by
  have f := rph H.1.1
  --> f : ∀ (p : O), Rapid (ph p)
  have ⟨_,_,_,⟨e0,_,t4⟩,t5,_,⟨r0,_⟩,t8,_⟩ := T
  --> left✝⁴ : ∀ i < 17, ∀ j < 17, ∀ M < 33, nz i j M ≠ 0 ∨ ∀ t < 2, ∀ a < 9, ∀ b < 9, ∀ J < 17, cf t a i b j M J = 0
  --> left✝² : (∀ M < 33, ∀ J < 17, M < 2 * J + 1 ∨ ∀ a < 9, ∀ i < 17, ∀ b < 9, ∀ j < 17, cg a i b j M J = 0) ∧ ∀ a < ns, ∀ b < ns, ∀ J < 17, tri (sl a) (sl b) J ≠ 0 ∨ pos J a b = 0
  --> e0 : 0 ≤ ep2;  left✝¹ : 0 ≤ epw
  --> t4 : lowE ≤ 12 * EN - 12 * cs - z0 ^ 2 - ∑ a ∈ range ns, ∑ i ∈ range (2 * sl a + 1), ∑ c ∈ range ns, ∑ m ∈ range (2 * sl c + 1), cq a i c m - 4 * ep1 * nP ^ 2 - 8 * ep2 * nP ^ 4
  --> t5 : ∀ a < ns, ∀ i < 2 * sl a + 1, ∀ c < ns, ∀ m < 2 * sl c + 1, |Yy a i c m - 2 * z0 * (cg (sl a) i (sl c) m 0 0 * LL 2 0 a c 0) + if sl a = sl c ∧ i = m then y1 a c else 0| ≤ ep1
  --> left✝ : ∀ l < 9, ∀ k < 9, ∑ M ∈ range 33, ∑ J ∈ range 17, ∑ N ∈ range 33, ∑ K ∈ range 17, Oe l k M J N K ^ 2 ≤ 1 / 10 ^ 20
  --> r0 : 0 < nR
  --> right✝¹ : (∀ J < 17, ∀ s < nR, ∀ a < ns, ∀ b < ns, cl J s = (sl a + sl b) % 2 ∨ LL 4 J a b s = 0 ∧ LL 5 J a b s = 0) ∧ ∀ J < 17, ∑ s ∈ range nR, ∑ a ∈ range ns, ∑ b ∈ range ns, LL 5 J a b s ^ 2 ≤ 10 ^ 7 ∧ psd nR fun s t => (if s = t then 1 else 0) - (1.000001 * ∑ u ∈ range nR, UL J u s * UL J u t + (1 / 10 ^ 6 + 2 * (epw * nP ^ 2)) * LG J s t)
  --> t8 : ∀ a < ns, ∀ i < 2 * sl a + 1, ∀ b < ns, ∀ j < 2 * sl b + 1, a < b ∨ ∀ c < ns, ∀ m < 2 * sl c + 1, ∀ d < ns, ∀ n < 2 * sl d + 1, a < c ∨ a < d ∨ Numerics.mk i j m n + Numerics.mk i m n j + Numerics.mk i n m j + Numerics.mk j i n m + Numerics.mk j n m i + Numerics.mk j m n i = 0 ∨ |Tt a i b j c m d n + Tt b j a i d n c m| ≤ ep2
  --> right✝ : (∀ a < ns, ∀ i < 2 * sl a + 1, ∀ b < ns, ∀ j < 2 * sl b + 1, ∀ c < ns, ∀ m < 2 * sl c + 1, ∀ d < ns, ∀ n < 2 * sl d + 1, Numerics.mk i j m n + Numerics.mk i m j n = 0 ∨ |CP 7 a i c m b j d n - CP 5 a i b j c m d n| ≤ epw) ∧ True
  have d := (Cpos H K T (k := 0) (by omega)).spin fun σ τ p q => Fock.destroy τ (ph q) (Fock.destroy σ (ph p) Ψ)
  --> d : 0 ≤ S4 P fun p q r s => C 0 p q r s * ∑ σ ∈ range 2, ∑ τ ∈ range 2, inner ℝ ((Fock.destroy τ (ph q)) ((Fock.destroy σ (ph p)) Ψ)) ((Fock.destroy τ (ph s)) ((Fock.destroy σ (ph r)) Ψ))
  have q := (Cpos H K T (k := 1) (by omega)).spin fun σ τ p q => Fock.create σ (ph p) (Fock.create τ (ph q) Ψ)
  --> q : 0 ≤ S4 P fun p q r s => C 1 p q r s * ∑ σ ∈ range 2, ∑ τ ∈ range 2, inner ℝ ((Fock.create σ (ph p)) ((Fock.create τ (ph q)) Ψ)) ((Fock.create σ (ph r)) ((Fock.create τ (ph s)) Ψ))
  have t := (Cpos H K T (k := 3) (by omega)).spin fun σ τ p q => Fock.create τ (ph q) (Fock.destroy σ (ph p) Ψ) - (if σ = τ then 1/2 else 0 : ℝ) • Ev Ψ (ph p) (ph q)
  --> t : 0 ≤ S4 P fun p q r s => C 3 p q r s * ∑ σ ∈ range 2, ∑ τ ∈ range 2, inner ℝ ((Fock.create τ (ph q)) ((Fock.destroy σ (ph p)) Ψ) - (if σ = τ then 1 / 2 else 0) • Ev Ψ (ph p) (ph q)) ((Fock.create τ (ph s)) ((Fock.destroy σ (ph r)) Ψ) - (if σ = τ then 1 / 2 else 0) • Ev Ψ (ph r) (ph s))
  have g : 2*z0*(∑ p ∈ P, ∑ q ∈ P, zz 2 (0,0) 0 p q * ga Ψ (ph p) (ph q)) - z0^2 ≤ S4 P fun p q r s => C 2 p q r s * inner ℝ (Ev Ψ (ph p) (ph q)) (Ev Ψ (ph r) (ph s)) := by
    rw [Cf H K T (by omega)]; simp only [S4g P _ fun p q => Ev Ψ (ph p) (ph q)]
    --> ⊢ … ≤ ∑ x ∈ MJ, ∑ x_1 ∈ range nR, inner ℝ (∑ p ∈ P, ∑ q ∈ P, zz 2 x x_1 p q • Ev Ψ (ph p) (ph q)) (∑ p ∈ P, ∑ q ∈ P, zz 2 x x_1 p q • Ev Ψ (ph p) (ph q))
    refine le_trans ?_ (single_le_sum (a := (0,0)) (fun _ _ => sum_nonneg fun _ _ => real_inner_self_nonneg) (mM.2 (by simp)))
    --> ⊢ … ≤ ∑ i ∈ range nR, inner ℝ (∑ p ∈ P, ∑ q ∈ P, zz 2 (0, 0) i p q • Ev Ψ (ph p) (ph q)) (∑ p ∈ P, ∑ q ∈ P, zz 2 (0, 0) i p q • Ev Ψ (ph p) (ph q))
    refine le_trans ?_ (single_le_sum (fun _ _ => real_inner_self_nonneg) (mem_range.2 r0))
    --> ⊢ … ≤ inner ℝ (∑ p ∈ P, ∑ q ∈ P, zz 2 (0, 0) 0 p q • Ev Ψ (ph p) (ph q)) (∑ p ∈ P, ∑ q ∈ P, zz 2 (0, 0) 0 p q • Ev Ψ (ph p) (ph q))
    simp only [← Ev1, ← real_inner_smul_left _ _ (zz _ _ _ _ _), ← sum_inner]
    --> ⊢ 2 * z0 * inner ℝ (∑ i ∈ P, ∑ i_1 ∈ P, zz 2 (0, 0) 0 i i_1 • Ev Ψ (ph i) (ph i_1)) Ψ - z0 ^ 2 ≤ …
    generalize (∑ p ∈ P, _ : Fock) = B
    --> B : Fock  ⊢ 2 * z0 * inner ℝ B Ψ - z0 ^ 2 ≤ inner ℝ B B
    have := real_inner_self_nonneg (x := B - z0 • Ψ)
    --> this : 0 ≤ inner ℝ (B - z0 • Ψ) (B - z0 • Ψ)
    rw [real_inner_sub_sub_self] at this; simp only [real_inner_smul_left, real_inner_smul_right, hΨ] at this; /-> this : 0 ≤ inner ℝ B B - 2 * (z0 * inner ℝ B Ψ) + z0 * (z0 * 1) -/ linarith only [this]
  simp only [← Ga.eq_1] at d
  --> d : 0 ≤ S4 P fun p q r s => C 0 p q r s * Ga Ψ (ph p) (ph q) (ph r) (ph s)
  simp only [Qc Ψ hΨ (f _) (f _) (f _) (f _)] at q
  --> q : 0 ≤ S4 P fun p q r s => C 1 p q r s * (Ga Ψ (ph p) (ph q) (ph r) (ph s) + 4 * ovl (ph p) (ph r) * ovl (ph q) (ph s) - 2 * ovl (ph p) (ph s) * ovl (ph q) (ph r) - 2 * ovl (ph p) (ph r) * ga Ψ (ph q) (ph s) - 2 * ovl (ph q) (ph s) * ga Ψ (ph p) (ph r) + ovl (ph p) (ph s) * ga Ψ (ph q) (ph r) + ovl (ph q) (ph r) * ga Ψ (ph p) (ph s))
  simp only [Tc Ψ (f _) (f _)] at t
  --> t : 0 ≤ S4 P fun p q r s => C 3 p q r s * (3 / 2 * ovl (ph q) (ph s) * ga Ψ (ph p) (ph r) - Ga Ψ (ph p) (ph s) (ph r) (ph q) - Ga Ψ (ph p) (ph s) (ph q) (ph r) / 2)
  simp only [Gc Ψ (f _) (f _)] at g ⊢
  --> g : … ≤ S4 P fun p q r s => C 2 p q r s * (ovl (ph q) (ph s) * ga Ψ (ph p) (ph r) + Ga Ψ (ph p) (ph s) (ph q) (ph r))
  --> ⊢ (S4 P fun p q r s => C 6 p q r s * (ovl (ph q) (ph s) * ga Ψ (ph p) (ph r) + Ga Ψ (ph p) (ph s) (ph q) (ph r))) + … ≤ …
  obtain ⟨G, hG⟩ : ∃ G : O → O → O → O → ℝ, ∀ p q r s, Ga Ψ (ph p) (ph q) (ph r) (ph s) = G p q r s := ⟨_, fun _ _ _ _ => rfl⟩
  obtain ⟨γ, hγ⟩ : ∃ G : O → O → ℝ, ∀ p q, ga Ψ (ph p) (ph q) = G p q := ⟨_, fun _ _ => rfl⟩
  obtain ⟨o, ho⟩ : ∃ G : O → O → ℝ, ∀ p q, ovl (ph p) (ph q) = G p q := ⟨_, fun _ _ => rfl⟩
  simp only [hG, hγ, ho] at d q t g ⊢
  --> d : 0 ≤ S4 P fun p q r s => C 0 p q r s * G p q r s
  --> q : 0 ≤ S4 P fun p q r s => C 1 p q r s * (G p q r s + 4 * o p r * o q s - 2 * o p s * o q r - 2 * o p r * γ q s - 2 * o q s * γ p r + o p s * γ q r + o q r * γ p s)
  --> t : 0 ≤ S4 P fun p q r s => C 3 p q r s * (3 / 2 * o q s * γ p r - G p s r q - G p s q r / 2)
  --> g : 2 * z0 * ∑ x ∈ P, ∑ x_1 ∈ P, zz 2 (0, 0) 0 x x_1 * γ x x_1 - z0 ^ 2 ≤ S4 P fun p q r s => C 2 p q r s * (o q s * γ p r + G p s q r)
  --> ⊢ (S4 P fun p q r s => C 6 p q r s * (o q s * γ p r + G p s q r)) + ∑ x ∈ P, ∑ x_1 ∈ P, (if sl x.fst = sl x_1.fst ∧ x.snd = x_1.snd then y1 x.fst x_1.fst else 0) * γ x x_1 ≤ (S4 P fun p q r s => C 4 p q r s * G p q r s) / 2 + (12 * EN - 12 * cs - lowE)
  let U (p q r s : O) := C 0 p q r s + C 1 p q r s + (C 2 p r s q + C 6 p r s q - 0.5*C 3 p r s q) - C 3 p s r q - 0.5*C 4 p q r s
  have Gs (p q r s) : G q p s r = G p q r s := by
    rw [← hG, ← hG, Ga, Ga, sum_comm]; scs; /-> x✝³ : ℕ;  x✝² : x✝³ ∈ range 2;  x✝¹ : ℕ;  x✝ : x✝¹ ∈ range 2  ⊢ inner ℝ ((Fock.destroy x✝³ (ph p)) ((Fock.destroy x✝¹ (ph q)) Ψ)) ((Fock.destroy x✝³ (ph r)) ((Fock.destroy x✝¹ (ph s)) Ψ)) = inner ℝ ((Fock.destroy x✝¹ (ph q)) ((Fock.destroy x✝³ (ph p)) Ψ)) ((Fock.destroy x✝¹ (ph s)) ((Fock.destroy x✝³ (ph r)) Ψ)) -/ rw [Fock.destroy_destroy, Fock.destroy_destroy (f := ph r), inner_neg_neg]
  have b2 : S4 P (fun p q r s => U p q r s * G p q r s) ≤ 8*ep2*nP^4 := by
    have u (p) (a : p ∈ P) (q) (b : q ∈ P) (r) (c : r ∈ P) (s) (d : s ∈ P) (g : q.1 ≤ p.1 ∧ r.1 ≤ p.1 ∧ s.1 ≤ p.1) : |U p q r s + U q p s r| ≤ ep2 := by
      rcases (t8 _ (mP.1 a).1 _ (mP.1 a).2 _ (mP.1 b).1 _ (mP.1 b).2).resolve_left g.1.not_gt _ (mP.1 c).1 _ (mP.1 c).2 _ (mP.1 d).1 _ (mP.1 d).2 with h | h | h | h
      --> h : p.fst < r.fst
      · exact (g.2.1.not_gt h).elim
      --> h : p.fst < s.fst
      · exact (g.2.2.not_gt h).elim
      --> h : Numerics.mk p.snd q.snd r.snd s.snd + Numerics.mk p.snd r.snd s.snd q.snd + Numerics.mk p.snd s.snd r.snd q.snd + Numerics.mk q.snd p.snd s.snd r.snd + Numerics.mk q.snd s.snd r.snd p.snd + Numerics.mk q.snd r.snd s.snd p.snd = 0
      · simp only [Nat.add_eq_zero_iff] at h; /-> h : ((((Numerics.mk p.snd q.snd r.snd s.snd = 0 ∧ Numerics.mk p.snd r.snd s.snd q.snd = 0) ∧ Numerics.mk p.snd s.snd r.snd q.snd = 0) ∧ Numerics.mk q.snd p.snd s.snd r.snd = 0) ∧ Numerics.mk q.snd s.snd r.snd p.snd = 0) ∧ Numerics.mk q.snd r.snd s.snd p.snd = 0 -/ simpa [U, C, CP, h] using e0
      --> h : |Tt p.fst p.snd q.fst q.snd r.fst r.snd s.fst s.snd + Tt q.fst q.snd p.fst p.snd s.fst s.snd r.fst r.snd| ≤ ep2
      · exact h
    have := S4l (T := fun p q r s => U p q r s * G p q r s + U q p s r * G q p s r) (U := fun _ _ _ _ => ep2*16) fun p a q b r c s d => by
      --> p : O;  a : p ∈ P;  q : O;  b : q ∈ P;  r : O;  c : r ∈ P;  s : O;  d : s ∈ P
      --> ⊢ U p q r s * G p q r s + U q p s r * G q p s r ≤ ep2 * 16
      rw [Gs p, ← add_mul, ← hG]; refine (le_abs_self _).trans (amul ?_ (Gab Ψ hΨ (bph H K T a) (bph H K T b) (bph H K T c) (bph H K T d)))
      --> ⊢ |U p q r s + U q p s r| ≤ ep2
      have e : U p q r s + U q p s r = U r s p q + U s r q p := by
        simp (disch := decide) only [U, Csym H K T a b c d, Csym H K T b a d c, Csym H K T a c d b, Csym H K T b d c a, Csym H K T a d c b, Csym H K T b c d a]; ring
      rcases mx4 p.1 q.1 r.1 s.1 with h | h | h | h
      --> h : q.fst ≤ p.fst ∧ r.fst ≤ p.fst ∧ s.fst ≤ p.fst
      · exact u p a q b r c s d h
      --> h : p.fst ≤ q.fst ∧ s.fst ≤ q.fst ∧ r.fst ≤ q.fst
      · rw [add_comm]; /-> ⊢ |U q p s r + U p q r s| ≤ ep2 -/ exact u q b p a s d r c h
      --> h : s.fst ≤ r.fst ∧ p.fst ≤ r.fst ∧ q.fst ≤ r.fst
      · rw [e]; /-> ⊢ |U r s p q + U s r q p| ≤ ep2 -/ exact u r c s d p a q b h
      --> h : r.fst ≤ s.fst ∧ q.fst ≤ s.fst ∧ p.fst ≤ s.fst
      · rw [e, add_comm]; /-> ⊢ |U s r q p + U r s p q| ≤ ep2 -/ exact u s d r c q b p a h
    --> this : (S4 P fun p q r s => U p q r s * G p q r s + U q p s r * G q p s r) ≤ S4 P fun x x_1 x_2 x_3 => ep2 * 16
    rw [S4a, ← (S12 P fun p q r s => U p q r s * G p q r s).trans (S34 _ _)] at this
    --> this : ((S4 P fun p q r s => U p q r s * G p q r s) + S4 P fun p q r s => U p q r s * G p q r s) ≤ S4 P fun x x_1 x_2 x_3 => ep2 * 16
    conv_rhs at this => simp only [S4, sum_const, nsmul_eq_mul, cP]
    --> this : … ≤ nP * (nP * (nP * (nP * (ep2 * 16))))
    linarith only [this]
  have b1 := sum_le_sum (s := P) fun p a => sum_le_sum (s := P) fun q b => (le_abs_self _).trans (amul (t5 _ (mP.1 a).1 _ (mP.1 a).2 _ (mP.1 b).1 _ (mP.1 b).2) (gab Ψ hΨ (bph H K T a) (bph H K T b)))
  --> b1 : ∑ i ∈ P, ∑ i_1 ∈ P, (Yy i.fst i.snd i_1.fst i_1.snd - 2 * z0 * (cg (sl i.fst) i.snd (sl i_1.fst) i_1.snd 0 0 * LL 2 0 i.fst i_1.fst 0) + if sl i.fst = sl i_1.fst ∧ i.snd = i_1.snd then y1 i.fst i_1.fst else 0) * ga Ψ (ph i) (ph i_1) ≤ ∑ i ∈ P, ∑ i ∈ P, ep1 * 4
  simp only [hγ, sum_const, nsmul_eq_mul, cP, add_mul, sub_mul, sum_add_distrib, sum_sub_distrib, mul_assoc (2*z0), ← mul_sum _ _ (2*z0)] at b1
  --> b1 : ∑ x ∈ P, ∑ x_1 ∈ P, Yy x.fst x.snd x_1.fst x_1.snd * γ x x_1 - 2 * z0 * ∑ i ∈ P, ∑ i_1 ∈ P, … * LL 2 0 i.fst i_1.fst 0 * γ i i_1 + ∑ x ∈ P, ∑ x_1 ∈ P, (if sl x.fst = sl x_1.fst ∧ x.snd = x_1.snd then y1 x.fst x_1.fst else 0) * γ x x_1 ≤ nP * (nP * (ep1 * 4))
  have sP (f : O → O → ℝ) : ∑ a ∈ range ns, ∑ i ∈ range (2*sl a+1), ∑ b ∈ range ns, ∑ j ∈ range (2*sl b+1), f ⟨a,i⟩ ⟨b,j⟩ = ∑ p ∈ P, ∑ q ∈ P, f p q := by simp only [P, sum_sigma]
  have e1 : ∑ p ∈ P, ∑ r ∈ P, Yy p.1 p.2 r.1 r.2 * γ p r = S4 P fun p q r s => o q s * (C 2 p q r s + C 6 p q r s + 3/2*C 3 p q r s - 2*C 1 p q r s - 2*C 1 q p s r + C 1 p q s r + C 1 q p r s) * γ p r := by
    rw [S23, S4]; sc p _; sc r _; rw [← sP]; simp only [Yy, sum_mul]; sc b hb; sc j hj; sc _ _; sc _ _
    --> p : O;  x✝⁵ : p ∈ P;  r : O;  x✝⁴ : r ∈ P;  b : ℕ;  hb : b ∈ range ns;  j : ℕ
    --> hj : j ∈ range (2 * sl b + 1);  x✝³ : ℕ;  x✝² : x✝³ ∈ range ns;  x✝¹ : ℕ
    --> x✝ : x✝¹ ∈ range (2 * sl x✝³ + 1)  ⊢ (long)
    rw [← ho, ove H K T (p := ⟨b,j⟩) (mem_sigma.2 ⟨hb,hj⟩)]; simp only [so, C]; split_ifs <;> norm_num
  have e2 : ∑ p ∈ P, ∑ r ∈ P, cq p.1 p.2 r.1 r.2 = S4 P fun p q r s => o p r * (o q s * (4*C 1 p q r s - 2*C 1 p q s r)) := by
    rw [S23, S4]; sc p hp; sc r _; simp only [← mul_sum]; rw [← ho, ove H K T hp, cq, so, ← sP]; split_ifs; swap; /-> p : O;  hp : p ∈ P;  r : O;  x✝ : r ∈ P;  h✝ : ¬(sl p.fst = sl r.fst ∧ p.snd = r.snd)  ⊢ 0 = 0 * ∑ a ∈ range ns, ∑ i ∈ range (2 * sl a + 1), ∑ b ∈ range ns, ∑ j ∈ range (2 * sl b + 1), o ⟨a, i⟩ ⟨b, j⟩ * (4 * C 1 p ⟨a, i⟩ r ⟨b, j⟩ - 2 * C 1 p ⟨a, i⟩ ⟨b, j⟩ r) -/ rw [zero_mul]
    --> p : O;  hp : p ∈ P;  r : O;  x✝ : r ∈ P;  h✝ : sl p.fst = sl r.fst ∧ p.snd = r.snd
    --> ⊢ ro p.fst r.fst * ∑ b ∈ range ns, ∑ j ∈ range (2 * sl b + 1), ∑ d ∈ range ns, ∑ n ∈ range (2 * sl d + 1), so b j d n * (4 * CP 1 p.fst p.snd b j r.fst r.snd d n - 2 * CP 1 p.fst p.snd b j d n r.fst r.snd) = ro p.fst r.fst * ∑ a ∈ range ns, ∑ i ∈ range (2 * sl a + 1), ∑ b ∈ range ns, ∑ j ∈ range (2 * sl b + 1), o ⟨a, i⟩ ⟨b, j⟩ * (4 * C 1 p ⟨a, i⟩ r ⟨b, j⟩ - 2 * C 1 p ⟨a, i⟩ ⟨b, j⟩ r)
    congr 1; sc b hb; sc j hj; sc _ _; sc _ _; rw [← ho, ove H K T (p := ⟨b,j⟩) (mem_sigma.2 ⟨hb,hj⟩)]; /-> b : ℕ;  hb : b ∈ range ns;  j : ℕ;  hj : j ∈ range (2 * sl b + 1);  x✝³ : ℕ;  x✝² : x✝³ ∈ range ns;  x✝¹ : ℕ;  x✝ : x✝¹ ∈ range (2 * sl x✝³ + 1)  ⊢ so b j x✝³ x✝¹ * (4 * CP 1 p.fst p.snd b j r.fst r.snd x✝³ x✝¹ - 2 * CP 1 p.fst p.snd b j x✝³ x✝¹ r.fst r.snd) = so ⟨b, j⟩.fst ⟨b, j⟩.snd ⟨x✝³, x✝¹⟩.fst ⟨x✝³, x✝¹⟩.snd * (4 * C 1 p ⟨b, j⟩ r ⟨x✝³, x✝¹⟩ - 2 * C 1 p ⟨b, j⟩ ⟨x✝³, x✝¹⟩ r) -/ rfl
  rw [sP fun p r => cq p.1 p.2 r.1 r.2, e2] at t4
  --> t4 : lowE ≤ (12 * EN - 12 * cs - z0 ^ 2 - S4 P fun p q r s => o p r * (o q s * (4 * C 1 p q r s - 2 * C 1 p q s r))) - 4 * ep1 * nP ^ 2 - 8 * ep2 * nP ^ 4
  rw [e1] at b1
  --> b1 : (S4 P fun p q r s => o q s * (C 2 p q r s + C 6 p q r s + 3 / 2 * C 3 p q r s - 2 * C 1 p q r s - 2 * C 1 q p s r + C 1 p q s r + C 1 q p r s) * γ p r) - … + … ≤ nP * (nP * (ep1 * 4))
  have p1 := (S34 P fun p q r s => (C 2 p q r s + C 6 p q r s - C 3 p q r s/2) * G p s q r).trans (S23 _ _)
  --> p1 : (S4 P fun p q r s => (C 2 p q r s + C 6 p q r s - C 3 p q r s / 2) * G p s q r) = S4 P fun p q r s => (C 2 p r s q + C 6 p r s q - C 3 p r s q / 2) * G p q r s
  have p2 := (S23 P fun p q r s => C 3 p q r s * G p s r q).trans ((S34 _ _).trans (S23 _ _))
  --> p2 : (S4 P fun p q r s => C 3 p q r s * G p s r q) = S4 P fun p q r s => C 3 p s r q * G p q r s
  have p3 := (S12 P fun p q r s => C 1 p q r s * (2*o p r*γ q s)).trans (S34 _ _)
  --> p3 : (S4 P fun p q r s => C 1 p q r s * (2 * o p r * γ q s)) = S4 P fun p q r s => C 1 q p s r * (2 * o q s * γ p r)
  have p4 := S12 P fun p q r s => C 1 p q r s * (o p s*γ q r)
  --> p4 : (S4 P fun p q r s => C 1 p q r s * (o p s * γ q r)) = S4 P fun p q r s => C 1 q p r s * (o q s * γ p r)
  have p5 := S34 P fun p q r s => C 1 p q r s * (o q r*γ p s - 2*o p s*o q r)
  --> p5 : (S4 P fun p q r s => C 1 p q r s * (o q r * γ p s - 2 * o p s * o q r)) = S4 P fun p q r s => C 1 p q s r * (o q s * γ p r - 2 * o p r * o q s)
  simp only [zz, c0] at g
  --> g : 2 * z0 * ∑ x ∈ P, ∑ x_1 ∈ P, cg (sl x.fst) x.snd (sl x_1.fst) x_1.snd 0 0 * LL 2 0 x.fst x_1.fst 0 * γ x x_1 - z0 ^ 2 ≤ …
  simp only [U] at b2
  --> b2 : (S4 P fun p q r s => (C 0 p q r s + C 1 p q r s + (C 2 p r s q + C 6 p r s q - 0.5 * C 3 p r s q) - C 3 p s r q - 0.5 * C 4 p q r s) * G p q r s) ≤ 8 * ep2 * nP ^ 4
  have L := add_le_add (add_le_add (add_le_add (add_le_add (add_le_add p1.le p2.ge) p3.ge) p4.le) p5.le) (add_le_add (add_le_add d q) t)
  have key {a b c d : ℝ} (h : a ≤ b) (k : c - d ≤ a - b) : c ≤ d := by linarith
  have fin {X B A G Y Q y z c d l r : ℝ} (L : l ≤ r) (g : 2*z0*z - z0^2 ≤ G) (b2 : A ≤ 8*ep2*nP^4) (b1 : Y - 2*z0*z + y ≤ nP*(nP*(ep1*4))) (t4 : lowE ≤ 12*EN - 12*cs - z0^2 - Q - 4*ep1*nP^2 - 8*ep2*nP^4) (e : X + r + G = l + A + Y + Q + 1/2*B) : X + y ≤ B/2 + (12*EN-12*cs-lowE) := by linarith only [L, g, b2, b1, t4, e]
  refine fin (c := 0) (d := 0) L g b2 b1 t4 ?_
  simp only [add_zero, ← S4m, ← S4a]; exact S4c (by intros; /-> p✝ : O;  a✝³ : p✝ ∈ P;  q✝ : O;  a✝² : q✝ ∈ P;  r✝ : O;  a✝¹ : r✝ ∈ P;  s✝ : O;  a✝ : s✝ ∈ P  ⊢ (long) -/ ring)
theorem lower : lowE ≤ quantity := by
  refine reg.le_groundEnergy_iff_states.2 fun ψ ⟨s1, s2, hP, hn⟩ => ?_
  --> ψ : (Fin 12 → Space) → ℝ;  x✝ : Sys.IsState ψ;  s1 : ContDiff ℝ (↑⊤) ψ;  s2 : HasCompactSupport ψ
  --> hP : Sys.Allowed ψ;  hn : ∫ (x : Fin 12 → Space), ψ x ^ 2 = 1  ⊢ lowE ≤ Sys.energy ψ
  have hψ : Test ψ := ⟨s1, s2⟩
  have ha := H.1.1; have r := hψ.trial.rapid
  --> ha : 0 < a0;  r : Rapid ψ
  have a := one H K hψ hP hn
  --> a : 12 * EN ≤ ∑ i, (((∫ (x : Config 12), gradSqOf i ψ x) / 2 + ∫ (x : Config 12), v0 (x i) * ψ x ^ 2) + ∫ (x : Config 12), SS ‖x i‖ * ψ x ^ 2) + Gy (ga (Fock.embed 6 ψ))
  rw [Gye H K T, sum_add_distrib, sum_add_distrib] at a
  --> a : 12 * EN ≤ ((∑ x, (∫ (x_1 : Config 12), gradSqOf x ψ x_1) / 2 + ∑ x, ∫ (x_1 : Config 12), v0 (x_1 x) * ψ x_1 ^ 2) + ∑ x, ∫ (x_1 : Config 12), SS ‖x_1 x‖ * ψ x_1 ^ 2) + (∑ p ∈ P, ∑ q ∈ P, (if sl p.fst = sl q.fst ∧ p.snd = q.snd then y1 p.fst q.fst else 0) * ga (Fock.embed 6 ψ) (ph p) (ph q) - 2 * ∑ p ∈ P, ga (Fock.embed 6 ψ) (ph p) (gf p))
  have b := sos H K T (Ψ := Fock.embed 6 ψ) (by simpa only [Fock.inner_embed hP r r, sq] using hn)
  --> b : (S4 P fun p q r s => C 6 p q r s * inner ℝ (Ev (Fock.embed 6 ψ) (ph p) (ph q)) (Ev (Fock.embed 6 ψ) (ph r) (ph s))) + ∑ p ∈ P, ∑ q ∈ P, (if sl p.fst = sl q.fst ∧ p.snd = q.snd then y1 p.fst q.fst else 0) * ga (Fock.embed 6 ψ) (ph p) (ph q) ≤ (S4 P fun p q r s => C 4 p q r s * Ga (Fock.embed 6 ψ) (ph p) (ph q) (ph r) (ph s)) / 2 + (12 * EN - 12 * cs - lowE)
  have c := Vall H K T r hP
  --> c : 0 ≤ (∫ (x : Config 12), (∑ i, ∑ j, KK 0 (x i) (x j)) * ψ x ^ 2) + 2 * ∑ p ∈ P, ga (Fock.embed 6 ψ) (ph p) (gf p) + S4 P fun p q r s => C 6 p q r s * inner ℝ (Ev (Fock.embed 6 ψ) (ph p) (ph q)) (Ev (Fock.embed 6 ψ) (ph r) (ph s))
  have d := link H K T hψ hP
  --> d : (S4 P fun p q r s => C 4 p q r s * Ga (Fock.embed 6 ψ) (ph p) (ph q) (ph r) (ph s)) ≤ ∑ i, ∑ j ∈ univ.erase i, ∫ (x : Config 12), Rp (x i) (x j) * ψ x ^ 2
  have I {V : Config 12 → ℝ} (h : Weight V) : Integrable fun x => V x * ψ x^2 := (h.mul_rapid (r.pow 2)).integrable
  have w {f : Space → ℝ} (h : Weight f) (i : Fin 12) : Weight fun x : Config 12 => f (x i) := by fun_prop
  have i1 := fun i => I (w wv0 i)
  --> i1 : ∀ (i : Fin 12), Integrable (fun x => v0 (x i) * ψ x ^ 2) volume
  have i2 := fun i => I (w (sS ha).weight i)
  --> i2 : ∀ (i : Fin 12), Integrable (fun x => SS ‖x i‖ * ψ x ^ 2) volume
  have i3 := fun i j : Fin 12 => I (wR ha i j)
  --> i3 : ∀ (i j : Fin 12), Integrable (fun x => Rp (x i) (x j) * ψ x ^ 2) volume
  have i4 := I (Slow.sum univ fun i _ => Slow.sum univ fun j _ => sK ha (t := 0) (by omega) i j).weight
  --> i4 : Integrable (fun x => (∑ i, ∑ i_1, KK 0 (x i) (x i_1)) * ψ x ^ 2) volume
  have pe (x : Config 12) : Sys.potential x = ∑ i, v0 (x i) + ∑ i, SS ‖x i‖ + ∑ i, ∑ j, KK 0 (x i) (x j) + (∑ i, ∑ j ∈ univ.erase i, Rp (x i) (x j))/2 - 12*cs := by
    have e (y : Space) : Kr 0 ‖y‖ ‖y‖ 1 = KK 0 y y := by rw [KKe (by rw [H.2.1.1]; omega)]; /-> ⊢ Kr 0 ‖y‖ ‖y‖ 1 = Kr 0 ‖y‖ ‖y‖ (inner ℝ (nr y) (nr y)) -/ simp [nrn]
    simp only [pot, v0, SS, e, sum_erase_eq_sub (mem_univ _), Rp, sub_self, norm_zero, div_zero, sum_add_distrib, sum_sub_distrib, ← mul_sum, sum_const, card_univ, Fintype.card_fin, nsmul_eq_mul, tau]
    push_cast; ring
  have j1 := integrable_finsetSum univ fun i _ => i1 i
  --> j1 : Integrable (fun a => ∑ i, v0 (a i) * ψ a ^ 2) volume
  have j2 := integrable_finsetSum univ fun i _ => i2 i
  --> j2 : Integrable (fun a => ∑ i, SS ‖a i‖ * ψ a ^ 2) volume
  have j0 := fun i => integrable_finsetSum (univ.erase i) fun j _ => i3 i j
  --> j0 : ∀ (i : Fin 12), Integrable (fun a => ∑ i_1 ∈ univ.erase i, Rp (a i) (a i_1) * ψ a ^ 2) volume
  have j3 := (integrable_finsetSum univ fun i _ => j0 i).div_const 2
  --> j3 : Integrable (fun x => (∑ i, ∑ i_1 ∈ univ.erase i, Rp (x i) (x i_1) * ψ x ^ 2) / 2) volume
  have e := integral_sub (((j1.fun_add j2).fun_add i4).fun_add j3) (I (Weight.const (12*cs)))
  --> e : ∫ (a : Config 12), ∑ i, v0 (a i) * ψ a ^ 2 + ∑ i, SS ‖a i‖ * ψ a ^ 2 + (∑ i, ∑ i_1, KK 0 (a i) (a i_1)) * ψ a ^ 2 + (∑ i, ∑ i_1 ∈ univ.erase i, Rp (a i) (a i_1) * ψ a ^ 2) / 2 - 12 * cs * ψ a ^ 2 = (∫ (a : Config 12), ∑ i, v0 (a i) * ψ a ^ 2 + ∑ i, SS ‖a i‖ * ψ a ^ 2 + (∑ i, ∑ i_1, KK 0 (a i) (a i_1)) * ψ a ^ 2 + (∑ i, ∑ i_1 ∈ univ.erase i, Rp (a i) (a i_1) * ψ a ^ 2) / 2) - ∫ (a : Config 12), 12 * cs * ψ a ^ 2
  rw [integral_add ((j1.fun_add j2).fun_add i4) j3, integral_add (j1.fun_add j2) i4, integral_add j1 j2, integral_div, integral_const_mul, hn, integral_finsetSum _ fun i _ => i1 i, integral_finsetSum _ fun i _ => i2 i, integral_finsetSum _ fun i _ => j0 i, sum_congr rfl fun i _ => integral_finsetSum (univ.erase i) fun j _ => i3 i j] at e
  --> e : … = (((∑ i, ∫ (a : Config 12), v0 (a i) * ψ a ^ 2) + ∑ i, ∫ (a : Config 12), SS ‖a i‖ * ψ a ^ 2) + ∫ (a : Config 12), …) + (∑ i, ∑ i_1 ∈ univ.erase i, ∫ (a : Config 12), Rp (a i) (a i_1) * ψ a ^ 2 ∂volume) / 2 - 12 * cs * 1
  have e := Eq.trans (a := ∫ x, Sys.potential x * ψ x^2) (by congr 1; ext x; simp only [pe, ← sum_mul]; ring) e
  --> e : ∫ (x : Fin 12 → Space), Sys.potential x * ψ x ^ 2 = …
  rw [energy_eq reg.weight hψ.trial, e]; simp only [show ∀ i, Sys.mass i = 1 from fun _ => rfl, mul_one]
  --> ⊢ lowE ≤ ∑ x, (∫ (x_1 : Config 12), gradSqOf x ψ x_1) / 2 + ((((∑ i, ∫ (a : Config 12), v0 (a i) * ψ a ^ 2) + ∑ i, ∫ (a : Config 12), SS ‖a i‖ * ψ a ^ 2) + ∫ (a : Config 12), (∑ i, ∑ i_1, KK 0 (a i) (a i_1)) * ψ a ^ 2) + (∑ i, ∑ i_1 ∈ univ.erase i, ∫ (a : Config 12), Rp (a i) (a i_1) * ψ a ^ 2 ∂volume) / 2 - 12 * cs)
  linarith only [a, b, c, d]
end Z
end
end

-- Module Inv2
section
namespace QM.Inverse
open Matrix
theorem invariant2 {N : ℕ} {A : ℕ → ℕ → ℝ} (hA : ∀ k < N, eliminate A k k k ≠ 0) (k : ℕ) (hk : k ≤ N) :
    square N (eliminate A k) * join k (square N A) 1 = join k 1 (square N A) ∧
      (join k (square N A) 1).det = ∏ l ∈ Finset.range k, eliminate A l l l := …  -- left out, as it's much like another proof

end QM.Inverse
end

-- Module Up
def Up.Facts : Prop :=
  ((0 : ℝ) < (Numerics.«ua»)) ∧
  (∀ «p» : ℕ, «p» < (Numerics.«uM») → (∀ «q» : ℕ, «q» < (Numerics.«uM») → (∀ «k» : ℕ, «k» < (3 : ℕ) → ((Numerics.«um» (Numerics.«uad» «p» «q») «k») = ((Numerics.«um» «p» «k») + (Numerics.«um» «q» «k»)))))) ∧
  (∀ «g» : ℕ, «g» < (Numerics.«uG») … (the rest restates the numerics in Lean)
section
noncomputable section
set_option maxHeartbeats 400000
namespace Z.U
open QM Finset Numerics
def bs (p : ℕ) : Space → ℝ := gto ua 0 fun k => um p k
def orb (c : ℕ → ℝ) (y : Space) : ℝ := ∑ p ∈ range uM, c p * bs p y
def gg (ρ σ : Space → ℝ) : ℝ := ∫ y, ∫ z, ρ y * σ z / ‖y - z‖
def vv (y : Space) : ℝ := 0.023^2/2*‖y‖^2
def BB (φ ψ : Config 12 → ℝ) : ℝ := form Sys φ ψ - uE * ∫ x, φ x * ψ x
lemma wv : Weight vv := by unfold vv; fun_prop
lemma elm : Elements (form Sys) 0 (form₁ vv) gg := by
  have := elements_form (S := Sys) (c := 0) (v := vv) (w := fun y z => 1/‖y-z‖) (fun _ => rfl)
    ⟨by simp [pot0, vv], by simp [norm_sub_rev], wv, by fun_prop⟩
  --> this : Elements (form Sys) 0 (form₁ vv) fun ρ σ => ∫ (y : Space) (z : Space), ρ y * σ z * (1 / ‖y - z‖)
  simp only [mul_one_div] at this; /-> this : Elements (form Sys) 0 (form₁ vv) fun ρ σ => ∫ (y : Space) (z : Space), ρ y * σ z / ‖y - z‖ -/ exact this
lemma BBc (φ ψ) : BB φ ψ = BB ψ φ := by simp only [BB]; rw [form_comm]; simp only [mul_comm]
lemma BBs {ι κ : Type} (s : Finset ι) (t : Finset κ) (c : ι → ℝ) (d : κ → ℝ) {u : ι → Config 12 → ℝ} {w : κ → Config 12 → ℝ} (hu : ∀ i, Trial (u i)) (hw : ∀ i, Trial (w i)) :
    BB (fun x => ∑ i ∈ s, c i * u i x) (fun x => ∑ j ∈ t, d j * w j x) = ∑ i ∈ s, ∑ j ∈ t, c i * BB (u i) (w j) * d j := by
  unfold BB
  --> ⊢ (form Sys (fun x => ∑ i ∈ s, c i * u i x) fun x => ∑ j ∈ t, d j * w j x) - uE * ∫ (x : Config 12), (fun x => ∑ i ∈ s, c i * u i x) x * (fun x => ∑ j ∈ t, d j * w j x) x = ∑ i ∈ s, ∑ j ∈ t, c i * (form Sys (u i) (w j) - uE * ∫ (x : Config 12), u i x * w j x) * d j
  rw [form_sum_sum reg.weight _ _ _ _ (fun i _ => hu i) (fun i _ => hw i), integral_sum_mul_sum _ _ _ _ (fun i _ j _ => by have := hu i; have := hw j; /-> i : ι;  x✝¹ : i ∈ s;  j : κ;  x✝ : j ∈ t;  this✝ : Trial (u i);  this : Trial (w j)  ⊢ Integrable (fun x => u i x * w j x) volume -/ fun_prop)]
  --> ⊢ ∑ i ∈ s, ∑ j ∈ t, c i * form Sys (u i) (w j) * d j - uE * ∑ i ∈ s, ∑ j ∈ t, (c i * ∫ (x : Config 12), u i x * w j x) * d j = …
  simp only [mul_sum, ← sum_sub_distrib]; scs; /-> x✝³ : ι;  x✝² : x✝³ ∈ s;  x✝¹ : κ;  x✝ : x✝¹ ∈ t  ⊢ c x✝³ * form Sys (u x✝³) (w x✝¹) * d x✝¹ - uE * ((c x✝³ * ∫ (x : Config 12), u x✝³ x * w x✝¹ x) * d x✝¹) = c x✝³ * (form Sys (u x✝³) (w x✝¹) - uE * ∫ (x : Config 12), u x✝³ x * w x✝¹ x) * d x✝¹ -/ ring
lemma polar {φ ψ} (h : Trial φ) (k : Trial ψ) : BB (fun x => φ x + ψ x) (fun x => φ x + ψ x) = BB φ φ + 2*BB φ ψ + BB ψ ψ := by
  have t : ∀ i, Trial (![φ,ψ] i) := by simp [h,k]
  have := BBs univ univ 1 1 t t
  --> this : (BB (fun x => ∑ i, 1 i * ![φ, ψ] i x) fun x => ∑ j, 1 j * ![φ, ψ] j x) = ∑ i, ∑ j, 1 i * BB (![φ, ψ] i) (![φ, ψ] j) * 1 j
  simp at this; rw [this, BBc ψ φ]; /-> this : (BB (fun x => φ x + ψ x) fun x => φ x + ψ x) = BB φ φ + BB φ ψ + (BB ψ φ + BB ψ ψ)  ⊢ BB φ φ + BB φ ψ + (BB φ ψ + BB ψ ψ) = BB φ φ + 2 * BB φ ψ + BB ψ ψ -/ ring
lemma BBq (ψ) : BB ψ ψ = (∫ x, (∑ i, gradSqOf i ψ x / 2) + Sys.potential x * ψ x^2) - uE * ∫ x, ψ x^2 := by
  simp only [BB, form_self, Particles.energy, kinetic_eq, sq, show ∀ i, Sys.mass i = 1 from fun _ => rfl, mul_one]
lemma inv1 (Q : Space ≃ₗᵢ[ℝ] Space) (ψ : Config 12 → ℝ) : BB (fun x => ψ fun i => Q (x i)) (fun x => ψ fun i => Q (x i)) = BB ψ ψ := by
  have h := fun ψ => similarity (N := 12) Q 0 one_pos ψ
  --> h : ∀ (ψ : Config 12 → ℝ), (∫ (x : Config 12), ψ fun i => 1 • Q (x i) + 0) = (∫ (x : Config 12), ψ x) / 1 ^ (12 * 3) ∧ (Test ψ → Test fun x => ψ fun i => 1 • Q (x i) + 0) ∧ ∀ (j : Fin 12) (x : Config 12), gradSqOf j (fun x => ψ fun i => 1 • Q (x i) + 0) x = 1 ^ 2 * gradSqOf j ψ fun i => 1 • Q (x i) + 0
  simp only [one_smul, add_zero, one_pow, div_one, one_mul] at h
  --> h : ∀ (ψ : Config 12 → ℝ), (∫ (x : Config 12), ψ fun i => Q (x i)) = ∫ (x : Config 12), ψ x ∧ (Test ψ → Test fun x => ψ fun i => Q (x i)) ∧ ∀ (j : Fin 12) (x : Config 12), gradSqOf j (fun x => ψ fun i => Q (x i)) x = gradSqOf j ψ fun i => Q (x i)
  rw [BBq, BBq, (h fun x => ψ x^2).1]; congr 1
  --> ⊢ ∫ (x : Config 12), ∑ i, gradSqOf i (fun x => ψ fun i => Q (x i)) x / 2 + Sys.potential x * (ψ fun i => Q (x i)) ^ 2 = ∫ (x : Config 12), ∑ i, gradSqOf i ψ x / 2 + Sys.potential x * ψ x ^ 2
  refine Eq.trans ?_ (h _).1
  --> ⊢ … = ∫ (x : Config 12), ∑ i, (gradSqOf i ψ fun i => Q (x i)) / 2 + (Sys.potential fun i => Q (x i)) * (ψ fun i => Q (x i)) ^ 2
  simp only [(h ψ).2.2, pot, ← map_sub, Q.norm_map]
lemma inv2 (σ : Equiv.Perm (Fin 12)) (ψ : Config 12 → ℝ) : BB (fun x => ψ (x ∘ σ)) (fun x => ψ (x ∘ σ)) = BB ψ ψ := by
  rw [BBq, BBq, integral_relabel σ fun x => ψ x^2]; congr 1
  --> ⊢ ∫ (x : Config 12), ∑ i, gradSqOf i (fun x => ψ (x ∘ ⇑σ)) x / 2 + Sys.potential x * ψ (x ∘ ⇑σ) ^ 2 = ∫ (x : Config 12), ∑ i, gradSqOf i ψ x / 2 + Sys.potential x * ψ x ^ 2
  refine Eq.trans ?_ (integral_relabel σ _)
  --> ⊢ … = ∫ (x : Config 12), ∑ i, gradSqOf i ψ (x ∘ ⇑σ) / 2 + Sys.potential (x ∘ ⇑σ) * ψ (x ∘ ⇑σ) ^ 2
  congr 1; ext x; congr 1
  --> x : Config 12  ⊢ ∑ i, gradSqOf i (fun x => ψ (x ∘ ⇑σ)) x / 2 = ∑ i, gradSqOf i ψ (x ∘ ⇑σ) / 2
  · rw [← σ.sum_comp univ _ (by simp)]; /-> ⊢ ∑ x_1, gradSqOf (σ x_1) (fun x => ψ (x ∘ ⇑σ)) x / 2 = ∑ i, gradSqOf i ψ (x ∘ ⇑σ) / 2 -/ simp only [gradSqOf, pd_relabel]
  --> x : Config 12  ⊢ Sys.potential x * ψ (x ∘ ⇑σ) ^ 2 = Sys.potential (x ∘ ⇑σ) * ψ (x ∘ ⇑σ) ^ 2
  · simp only [pot]; congr 2
    --> ⊢ ∑ i, 23e-3 ^ 2 / 2 * ‖x i‖ ^ 2 = ∑ i, 23e-3 ^ 2 / 2 * ‖(x ∘ ⇑σ) i‖ ^ 2
    · exact (Equiv.sum_comp σ _).symm
    --> ⊢ (∑ i, ∑ j, 1 / ‖x i - x j‖) / 2 = (∑ i, ∑ j, 1 / ‖(x ∘ ⇑σ) i - (x ∘ ⇑σ) j‖) / 2
    · congr 1; rw [← Equiv.sum_comp σ]; sc i _; /-> i : Fin 12;  x✝ : i ∈ univ  ⊢ ∑ j, 1 / ‖x (σ i) - x j‖ = ∑ j, 1 / ‖(x ∘ ⇑σ) i - (x ∘ ⇑σ) j‖ -/ exact (Equiv.sum_comp σ _).symm
def pk (g : ℕ) (k : ℕ) : Fin 3 := Fin.ofNat 3 (upm g k)
def QQ (g : ℕ) (y : Space) : Space := .toLp 2 fun k => usg g k * y (pk g k)
def fl (g : ℕ) : Equiv.Perm (Fin 12) := if ufl g % 2 = 0 then 1 else Fin.revPerm
def TT (g : ℕ) (x : Config 12) : Config 12 := fun i => QQ g (x (fl g i))
def Ph (a : ℕ) : Config 12 → ℝ := slater 6 fun i => orb (uC a i)
def Pg (a g : ℕ) : Config 12 → ℝ := slater 6 fun i => orb (uB a g i)
lemma sse (i j : Fin 12) : sameSpin 6 i j = uss i j := by unfold sameSpin uss; /-> ⊢ (if ↑i < 6 ↔ ↑j < 6 then 1 else 0) = ↑(if ↑i / 6 = ↑j / 6 then 1 else 0) -/ split_ifs <;> first | omega | simp
def K0 (a i j m n : ℕ) : ℝ := ∑ p ∈ range uM, uC a j p * uK1 a i m (uad p n)
lemma Ky (a m n) {i j} (hi : i < 12) (hj : j < i) : uKy a (i*(i-1)/2+j) m n = K0 a i j m n - uss i j * K0 a i j n m := by
  have : ∀ i < 12, ∀ j < i, 1 + (∑ t ∈ range 11, if (t+1)*(t+2) ≤ 2*(i*(i-1)/2+j) then 1 else 0) = i := by decide
  simp only [uKy, uKx, this i hi j hj, Nat.add_sub_cancel_left, K0]
variable (H : Up.Facts)
include H
lemma tb (p) : Trial (bs p) := by have := H.1; unfold bs; /-> this : 0 < ua  ⊢ Trial (gto ua 0 fun k => um p ↑k) -/ fun_prop (disch := assumption)
lemma tor (c) : Trial (orb c) := by have := tb H; unfold orb; /-> this : ∀ (p : ℕ), Trial (bs p)  ⊢ Trial fun y => ∑ p ∈ range uM, c p * bs p y -/ fun_prop
lemma pkv {g} (hg : g < uG) (k : Fin 3) : (pk g k).val = upm g k := Nat.mod_eq_of_lt ((H.2.2.1 g hg).1 k k.2).1
lemma pkb {g} (hg : g < uG) : Function.Bijective fun k : Fin 3 => pk g k := by
  refine Finite.injective_iff_bijective.1 fun i j h => ?_
  --> i j : Fin 3;  h : pk g ↑i = pk g ↑j  ⊢ i = j
  have h := congrArg Fin.val h
  --> h : ↑(pk g ↑i) = ↑(pk g ↑j)
  simp only [pkv H hg] at h
  --> h : upm g ↑i = upm g ↑j
  have := (H.2.2.1 g hg).2
  --> this : upm g 0 ≠ upm g 1 ∧ upm g 0 ≠ upm g 2 ∧ upm g 1 ≠ upm g 2
  fin_cases i <;> fin_cases j <;> simp at h ⊢ <;> omega
lemma Qn {g} (hg : g < uG) (y) : ‖QQ g y‖ = ‖y‖ := by
  rw [← sq_eq_sq₀ (norm_nonneg _) (norm_nonneg _), nsq, nsq, ← (pkb H hg).sum_comp fun k => y k^2]
  --> ⊢ ∑ k, (QQ g y).ofLp k ^ 2 = ∑ i, y.ofLp (pk g ↑i) ^ 2
  sc k _; simp only [QQ]; /-> k : Fin 3;  x✝ : k ∈ univ  ⊢ (usg g ↑k * y.ofLp (pk g ↑k)) ^ 2 = y.ofLp (pk g ↑k) ^ 2 -/ linear_combination y (pk g k)^2 * ((H.2.2.1 g hg).1 k k.2).2
lemma inv3 {g} (hg : g < uG) (ψ : Config 12 → ℝ) : BB (fun x => ψ (TT g x)) (fun x => ψ (TT g x)) = BB ψ ψ := by
  let Q : Space →ₗᵢ[ℝ] Space := ⟨⟨⟨QQ g, by intros; ext; simp [QQ, mul_add]⟩, by intros; ext; simp [QQ]; ring⟩, Qn H hg⟩
  have := inv1 (Q.toLinearIsometryEquiv rfl) ψ
  --> this : (BB (fun x => ψ fun i => (Q.toLinearIsometryEquiv ⋯) (x i)) fun x => ψ fun i => (Q.toLinearIsometryEquiv ⋯) (x i)) = BB ψ ψ
  simp only [show ∀ y, Q.toLinearIsometryEquiv rfl y = QQ g y from fun _ => rfl] at this
  --> this : (BB (fun x => ψ fun i => QQ g (x i)) fun x => ψ fun i => QQ g (x i)) = BB ψ ψ
  rw [← this]; /-> ⊢ … = BB (fun x => ψ fun i => QQ g (x i)) fun x => ψ fun i => QQ g (x i) -/ exact inv2 (fl g) (fun x => ψ fun i => QQ g (x i))
lemma Pge {g} (hg : g < uG) (a x) : Ph a (TT g x) = Pg a g x := by
  have h (i : Fin 12) (y) : orb (uB a g i) y = orb (uC a (fl g i)) (QQ g y) := by
    have : (if ufl g % 2 = 0 then i.val else 11-i) = fl g i := by unfold fl; /-> ⊢ (if ufl g % 2 = 0 then ↑i else 11 - ↑i) = ↑((if ufl g % 2 = 0 then 1 else Fin.revPerm) i) -/ split_ifs <;> simp
    simp only [orb, uB, sum_mul, this]; rw [sum_comm]; sc p hp
    --> p : ℕ;  hp : p ∈ range uM
    --> ⊢ ∑ x ∈ range uM, (if uix g p = x then uC a (↑((fl g) i)) p * ∏ k ∈ range 3, usg g k ^ um p k else 0) * bs x y = uC a (↑((fl g) i)) p * bs p (QQ g y)
    obtain ⟨h1, h2⟩ := H.2.2.2.1 g hg p (mem_range.1 hp)
    --> h1 : uix g p < uM;  h2 : ∀ k < 3, um (uix g p) (upm g k) = um p k
    simp only [ite_mul, zero_mul, sum_ite_eq, mem_range, h1, if_true, bs, gto, sub_zero, Qn H hg, PiLp.zero_apply]
    --> ⊢ (uC a (↑((fl g) i)) p * ∏ k ∈ range 3, usg g k ^ um p k) * ((∏ x, y.ofLp x ^ um (uix g p) ↑x) * Real.exp (-ua * ‖y‖ ^ 2)) = uC a (↑((fl g) i)) p * ((∏ x, (QQ g y).ofLp x ^ um p ↑x) * Real.exp (-ua * ‖y‖ ^ 2))
    rw [← (pkb H hg).prod_comp fun k => y k ^ _]
    --> ⊢ … * ((∏ i, y.ofLp (pk g ↑i) ^ um (uix g p) ↑(pk g ↑i)) * Real.exp (-ua * ‖y‖ ^ 2)) = …
    simp only [pkv H hg, fun k : Fin 3 => h2 k k.2, QQ, mul_pow, prod_mul_distrib, prod_range]; /-> ⊢ (uC a (↑((fl g) i)) p * ∏ i, usg g ↑i ^ um p ↑i) * ((∏ x, y.ofLp (pk g ↑x) ^ um p ↑x) * Real.exp (-ua * ‖y‖ ^ 2)) = uC a (↑((fl g) i)) p * (((∏ x, usg g ↑x ^ um p ↑x) * ∏ x, y.ofLp (pk g ↑x) ^ um p ↑x) * Real.exp (-ua * ‖y‖ ^ 2)) -/ ring
  unfold Ph Pg slater; congr 1
  --> ⊢ (Matrix.of fun i k => sameSpin 6 i k * (fun i => orb (uC a ↑i)) k (TT g x i)).det = (Matrix.of fun i k => sameSpin 6 i k * (fun i => orb (uB a g ↑i)) k (x i)).det
  rw [← Matrix.det_submatrix_equiv_self (fl g)]; congr 1; ext i j
  --> i j : Fin 12  ⊢ ….submatrix (⇑(fl g)) (⇑(fl g)) i j = Matrix.of (fun i k => …) i j
  simp only [Matrix.submatrix_apply, Matrix.of_apply, h, TT]
  --> ⊢ sameSpin 6 ((fl g) i) ((fl g) j) * orb (uC a ↑((fl g) j)) (QQ g (x ((fl g) ((fl g) i)))) = sameSpin 6 i j * orb (uC a ↑((fl g) j)) (QQ g (x i))
  unfold fl; split_ifs
  --> h✝ : ufl g % 2 = 0
  --> ⊢ sameSpin 6 (1 i) (1 j) * orb (uC a ↑(1 j)) (QQ g (x (1 (1 i)))) = sameSpin 6 i j * orb (uC a ↑(1 j)) (QQ g (x i))
  · rfl
  --> h✝ : ¬ufl g % 2 = 0
  --> ⊢ sameSpin 6 (Fin.revPerm i) (Fin.revPerm j) * orb (uC a ↑(Fin.revPerm j)) (QQ g (x (Fin.revPerm (Fin.revPerm i)))) = sameSpin 6 i j * orb (uC a ↑(Fin.revPerm j)) (QQ g (x i))
  · simp only [Fin.revPerm_apply, Fin.rev_rev]; congr 1; /-> ⊢ sameSpin 6 i.rev j.rev = sameSpin 6 i j -/ exact if_congr (by simp only [Fin.val_rev]; omega) rfl rfl
lemma tP (a) : Trial (Ph a) := trial_slater fun _ => tor H _
lemma tg (a g) : Trial (Pg a g) := trial_slater fun _ => tor H _
lemma red {g h} (hg : g < uG) (hh : h < uG) (a b) : BB (Pg a g) (Pg b h) = BB (Ph a) (Pg b (udv g h)) := by
  obtain ⟨h1, -, -, h2, h3⟩ := H.2.2.2.2.1 g hg h hh
  --> h1 : udv g h < uG;  h2 : ufl h % 2 = (ufl g + ufl (udv g h)) % 2
  --> h3 : ∀ k < 3, upm h k = upm g (upm (udv g h) k) ∧ usg h k = usg (udv g h) k * usg g (upm (udv g h) k)
  have e (x) : Pg b (udv g h) (TT g x) = Pg b h x := by
    rw [← Pge H h1, ← Pge H hh]; congr 1; ext i k
    --> i : Fin 12;  k : Fin 3  ⊢ (TT (udv g h) (TT g x) i).ofLp k = (TT h x i).ofLp k
    have : fl g (fl (udv g h) i) = fl h i := by unfold fl; /-> ⊢ (if ufl g % 2 = 0 then 1 else Fin.revPerm) ((if ufl (udv g h) % 2 = 0 then 1 else Fin.revPerm) i) = (if ufl h % 2 = 0 then 1 else Fin.revPerm) i -/ split_ifs <;> first | omega | simp
    simp only [TT, QQ, this, pkv H h1, (h3 k k.2).2, mul_assoc]
    --> ⊢ usg (udv g h) ↑k * (usg g (upm (udv g h) ↑k) * (x ((fl h) i)).ofLp (pk g (upm (udv g h) ↑k))) = usg (udv g h) ↑k * (usg g (upm (udv g h) ↑k) * (x ((fl h) i)).ofLp (pk h ↑k))
    simp only [pk, (h3 k k.2).1]
  have a1 := inv3 H hg (Ph a)
  --> a1 : (BB (fun x => Ph a (TT g x)) fun x => Ph a (TT g x)) = BB (Ph a) (Ph a)
  have a2 := inv3 H hg (Pg b (udv g h))
  --> a2 : (BB (fun x => Pg b (udv g h) (TT g x)) fun x => Pg b (udv g h) (TT g x)) = BB (Pg b (udv g h)) (Pg b (udv g h))
  have a3 := inv3 H hg fun x => Ph a x + Pg b (udv g h) x
  --> a3 : (BB (fun x => Ph a (TT g x) + Pg b (udv g h) (TT g x)) fun x => Ph a (TT g x) + Pg b (udv g h) (TT g x)) = BB (fun x => Ph a x + Pg b (udv g h) x) fun x => Ph a x + Pg b (udv g h) x
  simp only [e, Pge H hg] at a1 a2 a3
  --> a1 : (BB (fun x => Pg a g x) fun x => Pg a g x) = BB (Ph a) (Ph a)
  --> a2 : (BB (fun x => Pg b h x) fun x => Pg b h x) = BB (Pg b (udv g h)) (Pg b (udv g h))
  --> a3 : (BB (fun x => Pg a g x + Pg b h x) fun x => Pg a g x + Pg b h x) = …
  rw [polar (tg H _ _) (tg H _ _), polar (tP H _) (tg H _ _)] at a3
  --> a3 : BB (Pg a g) (Pg a g) + 2 * BB (Pg a g) (Pg b h) + BB (Pg b h) (Pg b h) = BB (Ph a) (Ph a) + 2 * BB (Ph a) (Pg b (udv g h)) + BB (Pg b (udv g h)) (Pg b (udv g h))
  linarith
lemma ov (a i c) : ∫ y, orb (uC a i) y * orb c y = ∑ m ∈ range uM, uCS a i m * c m := by
  unfold orb
  --> ⊢ ∫ (y : Space), (∑ p ∈ range uM, uC a i p * bs p y) * ∑ p ∈ range uM, c p * bs p y = ∑ m ∈ range uM, uCS a i m * c m
  rw [integral_sum_mul_sum _ _ _ _ (fun i _ j _ => by have := tb H i; have := tb H j; fun_prop), sum_comm]
  --> ⊢ ∑ y ∈ range uM, ∑ x ∈ range uM, (uC a i x * ∫ (x_1 : Space), bs x x_1 * bs y x_1) * c y = ∑ m ∈ range uM, uCS a i m * c m
  simp only [bs, gto_overlap (add_pos H.1 H.1), uCS, sum_mul, uS, prod_range, uo1, PiLp.zero_apply]
lemma h1 (a i c) : form₁ vv (orb (uC a i)) (orb c) = ∑ m ∈ range uM, uCH a i m * c m := by
  unfold orb
  --> ⊢ (form₁ vv (fun y => ∑ p ∈ range uM, uC a i p * bs p y) fun y => ∑ p ∈ range uM, c p * bs p y) = ∑ m ∈ range uM, uCH a i m * c m
  rw [form₁_sum_sum wv _ _ _ _ (fun i _ => tb H i) (fun i _ => tb H i), sum_comm]
  --> ⊢ ∑ y ∈ range uM, ∑ x ∈ range uM, uC a i x * form₁ vv (bs x) (bs y) * c y = ∑ m ∈ range uM, uCH a i m * c m
  simp only [uCH, sum_mul]; sc q _; sc p _; congr 2
  --> q : ℕ;  x✝¹ : q ∈ range uM;  p : ℕ;  x✝ : p ∈ range uM  ⊢ form₁ vv (bs p) (bs q) = uH p q
  have tp := tb H p; have tq := tb H q
  --> tp : Trial (bs p);  tq : Trial (bs q)
  rw [form₁_eq wv tp tq, uH]; congr 1
  --> ⊢ ∑ k, (∫ (x : Space), pd (unit k) (bs p) x * pd (unit k) (bs q) x) / 2 = ∑ k ∈ range 3, (∏ j ∈ range 3, if j = k then us1 (um p j) (um q j) else uo1 (um p j) (um q j)) / 2
  · simp only [bs, gto_slopes (add_pos H.1 H.1), sum_range, prod_range, us1, uo1, PiLp.zero_apply, Fin.val_inj]
  --> ⊢ ∫ (x : Space), vv x * (bs p x * bs q x) = ∑ k ∈ range 3, 23e-3 ^ 2 / 2 * ∏ j ∈ range 3, ut1 (um p j) (um q j) (if j = k then 2 else 0)
  · simp only [vv, nsq, mul_sum, sum_mul, sum_range]
    --> ⊢ ∫ (x : Space), ∑ i, 23e-3 ^ 2 / 2 * x.ofLp i ^ 2 * (bs p x * bs q x) = ∑ i, 23e-3 ^ 2 / 2 * ∏ j ∈ range 3, ut1 (um p j) (um q j) (if j = ↑i then 2 else 0)
    rw [integral_finsetSum _ (fun _ _ => by fun_prop)]; sc k _
    --> k : Fin 3;  x✝ : k ∈ univ
    --> ⊢ ∫ (a : Space), 23e-3 ^ 2 / 2 * a.ofLp k ^ 2 * (bs p a * bs q a) = 23e-3 ^ 2 / 2 * ∏ j ∈ range 3, ut1 (um p j) (um q j) (if j = ↑k then 2 else 0)
    simp only [mul_assoc, integral_const_mul]; congr 1
    --> ⊢ ∫ (a : Space), a.ofLp k ^ 2 * (bs p a * bs q a) = …
    have e (x : Space) : x k^2 = gto 0 0 (fun j => if j = k then 2 else 0) x := by simp [gto]
    simp only [e, bs]; rw [gto_triple (by linarith [H.1])]
    --> ⊢ ∏ k_1, qm_triple ua (WithLp.ofLp 0 k_1) (um p ↑k_1) ua (WithLp.ofLp 0 k_1) (um q ↑k_1) 0 (WithLp.ofLp 0 k_1) (if k_1 = k then 2 else 0) = …
    simp only [prod_range, ut1, PiLp.zero_apply, Fin.val_inj]
lemma g0 {p q r s} (hp : p < uM) (hq : q < uM) (hr : r < uM) (hs : s < uM) :
    ∫ y, ∫ z, bs p y * bs q y * (bs r z * bs s z) / ‖y-z‖ = uV (uad r s) (uad p q) := by
  have e {p q} (hp : p < uM) (hq : q < uM) (y) : bs p y * bs q y = bs (uad p q) y * gto ua 0 0 y := by
    simp only [bs, gto, fun k : Fin 3 => H.2.1 p hp q hq k k.2, pow_add, prod_mul_distrib, Pi.zero_apply, pow_zero, prod_const_one]; /-> ⊢ (∏ x, (y.ofLp x - WithLp.ofLp 0 x) ^ um p ↑x) * Real.exp (-ua * ‖y - 0‖ ^ 2) * ((∏ x, (y.ofLp x - WithLp.ofLp 0 x) ^ um q ↑x) * Real.exp (-ua * ‖y - 0‖ ^ 2)) = ((∏ x, (y.ofLp x - WithLp.ofLp 0 x) ^ um p ↑x) * ∏ x, (y.ofLp x - WithLp.ofLp 0 x) ^ um q ↑x) * Real.exp (-ua * ‖y - 0‖ ^ 2) * (1 * Real.exp (-ua * ‖y - 0‖ ^ 2)) -/ ring
  have ha := H.1
  --> ha : 0 < ua
  have e2 : (ua+ua)*(ua+ua)/(ua+ua+(ua+ua)) = ua := by field_simp
  have e3 (l) : hermiteCoulomb 0 ua l 0 = uR (l 0) (l 1) (l 2) := by simp [hermiteCoulomb_eq_sum, uR, ugc, ubo]
  have e4 (n : ℕ) (x : ℝ) : (-1)^n * x = if n % 2 = 0 then x else -x := by
    rw [neg_one_pow_eq_pow_mod_two]; /-> ⊢ (-1) ^ (n % 2) * x = if n % 2 = 0 then x else -x -/ rcases Nat.mod_two_eq_zero_or_one n with h | h <;> simp [h]
  simp only [e hp hq, e hr hs]; unfold bs
  --> ⊢ ∫ (y : Space) (z : Space), gto ua 0 (fun k => um (uad p q) ↑k) y * gto ua 0 0 y * (gto ua 0 (fun k => um (uad r s) ↑k) z * gto ua 0 0 z) / ‖y - z‖ = uV (uad r s) (uad p q)
  rw [gto_repulsion (add_pos ha ha) (add_pos ha ha)]
  --> ⊢ (2 * Real.pi ^ 2 * √(Real.pi / (ua + ua + (ua + ua))) / ((ua + ua) * (ua + ua)) * hermiteSum ua 0 (fun k => um (uad p q) ↑k) ua 0 0 fun t => hermiteSum ua 0 (fun k => um (uad r s) ↑k) ua 0 0 fun s => (-1) ^ (s 0 + s 1 + s 2) * hermiteCoulomb 0 ((ua + ua) * (ua + ua) / (ua + ua + (ua + ua))) (t + s) (productCentre ua 0 ua 0 - productCentre ua 0 ua 0)) = uV (uad r s) (uad p q)
  simp only [e2, sub_self, e3, e4]; /-> ⊢ (… * hermiteSum ua 0 (fun k => um (uad p q) ↑k) ua 0 0 fun t => hermiteSum ua 0 (fun k => um (uad r s) ↑k) ua 0 0 fun s => if (s 0 + s 1 + s 2) % 2 = 0 then uR ((t + s) 0) ((t + s) 1) ((t + s) 2) else -uR ((t + s) 0) ((t + s) 1) ((t + s) 2)) = uV (uad r s) (uad p q) -/ rfl
lemma g1 (a i j c d) : gg (orb (uC a i) * orb c) (orb (uC a j) * orb d) = ∑ m ∈ range uM, c m * ∑ n ∈ range uM, K0 a i j m n * d n := by
  have e (c d y) : (orb c * orb d) y = ∑ p ∈ range uM ×ˢ range uM, (d p.1 * c p.2) * (bs p.2 y * bs p.1 y) := by
    simp only [Pi.mul_apply, orb, sum_product]; rw [mul_comm, sum_mul_sum]; scs; /-> x✝² : x✝³ ∈ range uM;  x✝ : x✝¹ ∈ range uM  ⊢ d x✝³ * bs x✝³ y * (c x✝¹ * bs x✝¹ y) = d x✝³ * c x✝¹ * (bs x✝¹ y * bs x✝³ y) -/ ring
  have t (p : ℕ × ℕ) : Rapid fun y => bs p.2 y * bs p.1 y := (tb H _).rapid.mul_slow (tb H _).rapid.slow
  simp only [gg, e]; rw [repulsion_sum_sum _ _ _ _ (fun p _ => t p) (fun p _ => t p)]
  --> ⊢ ∑ i_1 ∈ range uM ×ˢ range uM, c i_1.1 * uC a i i_1.2 * ∑ j_1 ∈ range uM ×ˢ range uM, d j_1.1 * uC a j j_1.2 * ∫ (x : Space) (y : Space), bs i_1.2 x * bs i_1.1 x * (bs j_1.2 y * bs j_1.1 y) / ‖x - y‖ = …
  simp only [sum_product, K0, uK1, mul_sum, sum_mul]; sc m hm; rw [sum_comm]; sc n hn; rw [sum_comm]; sc r hr; sc p hp
  --> m : ℕ;  hm : m ∈ range uM;  n : ℕ;  hn : n ∈ range uM;  r : ℕ;  hr : r ∈ range uM;  p : ℕ
  --> hp : p ∈ range uM
  --> ⊢ c m * uC a i p * (d n * uC a j r * ∫ (x : Space) (y : Space), bs p x * bs m x * (bs r y * bs n y) / ‖x - y‖) = c m * (uC a j r * (uC a i p * uV (uad r n) (uad p m)) * d n)
  rw [mem_range] at *
  --> hm : m < uM;  hn : n < uM;  hr : r < uM;  hp : p < uM
  rw [g0 H hp hm hr hn]; /-> ⊢ c m * uC a i p * (d n * uC a j r * uV (uad r n) (uad p m)) = … -/ ring
lemma gsym (a b c d) : gg (orb a * orb b) (orb c * orb d) = gg (orb c * orb d) (orb a * orb b) := by
  have h {f g : Space → ℝ} (hf : Rapid f) (hg : Rapid g) : gg f g = gg g f := by
    unfold gg; rw [integral_integral_swap]
    --> ⊢ ∫ (y : Space) (x : Space), f x * g y / ‖x - y‖ = ∫ (y : Space) (z : Space), g y * f z / ‖y - z‖
    · simp only [mul_comm, norm_sub_rev]
    --> ⊢ Integrable (Function.uncurry fun y z => f y * g z / ‖y - z‖) (volume.prod volume)
    · show Integrable (fun p : Space × Space => f p.1 * g p.2 / ‖p.1-p.2‖) volume
      fun_prop
  exact h ((tor H _).rapid.mul_slow (tor H _).rapid.slow) ((tor H _).rapid.mul_slow (tor H _).rapid.slow)
lemma el (a b g) (hd : udet a b g ≠ 0) : BB (Ph a) (Pg b g) = udet a b g * (uel a b g - uE) := by
  have e1 : udet a b g = ∏ k ∈ range 12, eliminate (uov a b g) k k k := by
    simp only [prod_range_succ, prod_range_zero, one_mul]; /-> ⊢ udet a b g = eliminate (uov a b g) 0 0 0 * eliminate (uov a b g) 1 1 1 * eliminate (uov a b g) 2 2 2 * eliminate (uov a b g) 3 3 3 * eliminate (uov a b g) 4 4 4 * eliminate (uov a b g) 5 5 5 * eliminate (uov a b g) 6 6 6 * eliminate (uov a b g) 7 7 7 * eliminate (uov a b g) 8 8 8 * eliminate (uov a b g) 9 9 9 * eliminate (uov a b g) 10 10 10 * eliminate (uov a b g) 11 11 11 -/ rfl
  have e2 : uel a b g = (fun X : ℕ → ℕ → ℝ => ∑ i ∈ range 12, ∑ m ∈ range uM, uCH a i m * X i m + ∑ i ∈ range 12, ∑ j ∈ range i, ∑ m ∈ range uM, X i m * ∑ n ∈ range uM, uKy a (i*(i-1)/2+j) m n * X j n) (fun i m => ∑ k ∈ range 12, eliminate (uov a b g) 12 k i * uB b g k m) := rfl
  obtain ⟨i1, i2⟩ := Inverse.invariant2 (N := 12) (A := uov a b g) (fun k hk => by rw [e1] at hd; exact prod_ne_zero_iff.1 hd k (mem_range.2 hk)) 12 le_rfl
  --> i1 : square 12 (eliminate (uov a b g) 12) * Inverse.join 12 (square 12 (uov a b g)) 1 = Inverse.join 12 1 (square 12 (uov a b g))
  --> i2 : (Inverse.join 12 (square 12 (uov a b g)) 1).det = ∏ l ∈ range 12, eliminate (uov a b g) l l l
  simp only [Inverse.join_last, ← e1] at i1 i2
  --> i1 : square 12 (eliminate (uov a b g) 12) * square 12 (uov a b g) = 1
  --> i2 : (square 12 (uov a b g)).det = udet a b g
  rw [e2]; clear e1 e2
  --> ⊢ BB (Ph a) (Pg b g) = udet a b g * (((fun X => ∑ i ∈ range 12, ∑ m ∈ range uM, uCH a i m * X i m + ∑ i ∈ range 12, ∑ j ∈ range i, ∑ m ∈ range uM, X i m * ∑ n ∈ range uM, uKy a (i * (i - 1) / 2 + j) m n * X j n) fun i m => ∑ k ∈ range 12, eliminate (uov a b g) 12 k i * uB b g k m) - uE)
  generalize eliminate (uov a b g) 12 = t at *
  --> t : ℕ → ℕ → ℝ;  i1 : square 12 t * square 12 (uov a b g) = 1
  --> ⊢ BB (Ph a) (Pg b g) = udet a b g * ((… fun i m => ∑ k ∈ range 12, t k i * uB b g k m) - uE)
  have hs (i k : Fin 12) : square 12 (uov a b g) i k = sameSpin 6 i k * ∫ y, orb (uC a i) y * orb (uB b g k) y := by rw [ov H, sse]; /-> ⊢ square 12 (uov a b g) i k = uss ↑i ↑k * ∑ m ∈ range uM, uCS a (↑i) m * uB b g (↑k) m -/ rfl
  generalize square 12 (uov a b g) = s at *
  --> s : Matrix (Fin 12) (Fin 12) ℝ;  i2 : s.det = udet a b g;  i1 : square 12 t * s = 1
  --> hs : ∀ (i k : Fin 12), s i k = sameSpin 6 i k * ∫ (y : Space), orb (uC a ↑i) y * orb (uB b g ↑k) y
  have i3 := mul_eq_one_comm.1 i1
  --> i3 : s * square 12 t = 1
  have blk (i j k : Fin 12) : sameSpin 6 i k * t k j = t k j * sameSpin 6 i j := by
    let P := Matrix.diagonal (sameSpin 6 i)
    have : s * P = P * s := by
      ext j k; simp only [P, Matrix.mul_diagonal, Matrix.diagonal_mul, hs, sameSpin]; /-> ⊢ (((if ↑j < 6 ↔ ↑k < 6 then 1 else 0) * ∫ (y : Space), orb (uC a ↑j) y * orb (uB b g ↑k) y) * if ↑i < 6 ↔ ↑k < 6 then 1 else 0) = (if ↑i < 6 ↔ ↑j < 6 then 1 else 0) * ((if ↑j < 6 ↔ ↑k < 6 then 1 else 0) * ∫ (y : Space), orb (uC a ↑j) y * orb (uB b g ↑k) y) -/ split_ifs <;> first | ring1 | omega
    have : P * square 12 t = square 12 t * P := by
      calc _ = square 12 t * (s * P) * square 12 t := by rw [← mul_assoc, i1, one_mul]
        _ = _ := by rw [this, mul_assoc, mul_assoc, i3, mul_one]
    simpa [P, square] using congrFun₂ this k j
  have sii (i : Fin 12) : sameSpin 6 i i = 1 := by simp [sameSpin]
  have sij (i j : Fin 12) : sameSpin 6 i j = sameSpin 6 j i := by simp only [sameSpin, iff_comm]
  unfold BB Ph Pg
  --> ⊢ form Sys (slater 6 fun i => orb (uC a ↑i)) (slater 6 fun i => orb (uB b g ↑i)) - uE * ∫ (x : Config 12), slater 6 (fun i => orb (uC a ↑i)) x * slater 6 (fun i => orb (uB b g ↑i)) x = …
  rw [elm.lowdin_inverse (fun _ => tor H _) (fun _ => tor H _) hs i3,
    elements_overlap.lowdin_inverse (fun _ => tor H _) (fun _ => tor H _) hs i3, i2]
  set X := fun i m => ∑ k ∈ range 12, t k i * uB b g k m with hX
  have lin (i j i' j' : Fin 12) : gg (orb (uC a i) * orb (X i')) (orb (uC a j) * orb (X j')) = ∑ k : Fin 12, ∑ l : Fin 12, t k i' * t l j' * gg (orb (uC a i) * orb (uB b g k)) (orb (uC a j) * orb (uB b g l)) := by
    have := fun c d => g1 H a i j c d
    --> this : ∀ (c d : ℕ → ℝ), gg (orb (uC a ↑i) * orb c) (orb (uC a ↑j) * orb d) = ∑ m ∈ range uM, c m * ∑ n ∈ range uM, K0 a (↑i) (↑j) m n * d n
    simp only [this, hX, sum_range (n := 12), mul_sum, sum_mul]
    --> ⊢ ∑ x ∈ range uM, ∑ x_1 ∈ range uM, ∑ x_2, ∑ i_1, t ↑i_1 ↑i' * uB b g (↑i_1) x * (K0 a (↑i) (↑j) x x_1 * (t ↑x_2 ↑j' * uB b g (↑x_2) x_1)) = ∑ x, ∑ x_1, ∑ x_2 ∈ range uM, ∑ i_1 ∈ range uM, t ↑x ↑i' * t ↑x_1 ↑j' * (uB b g (↑x) x_2 * (K0 a (↑i) (↑j) x_2 i_1 * uB b g (↑x_1) i_1))
    rw [comm4, sum_comm]; scs; /-> x✝⁶ : x✝⁷ ∈ univ;  x✝⁴ : x✝⁵ ∈ univ;  x✝² : x✝³ ∈ range uM;  x✝ : x✝¹ ∈ range uM  ⊢ t ↑x✝⁷ ↑i' * uB b g (↑x✝⁷) x✝³ * (K0 a (↑i) (↑j) x✝³ x✝¹ * (t ↑x✝⁵ ↑j' * uB b g (↑x✝⁵) x✝¹)) = t ↑x✝⁷ ↑i' * t ↑x✝⁵ ↑j' * (uB b g (↑x✝⁷) x✝³ * (K0 a (↑i) (↑j) x✝³ x✝¹ * uB b g (↑x✝⁵) x✝¹)) -/ ring
  let F (i j : Fin 12) := gg (orb (uC a i) * orb (X i)) (orb (uC a j) * orb (X j)) - sameSpin 6 i j * gg (orb (uC a i) * orb (X j)) (orb (uC a j) * orb (X i))
  have key (d E p q p' q' : ℝ) (h : p = p') (k : q = q') : d*(p+q) - E*d = d*(p'+q'-E) := by rw [h,k]; /-> ⊢ d * (p' + q') - E * d = d * (p' + q' - E) -/ ring
  simp only [Pi.zero_apply, mul_zero, zero_mul, sum_const_zero, zero_div, add_zero, zero_add, mul_one, square, Matrix.of_apply]
  --> ⊢ udet a b g * (∑ i, ∑ k, sameSpin 6 i k * form₁ vv (orb (uC a ↑i)) (orb (uB b g ↑k)) * t ↑k ↑i + (∑ i, ∑ k, ∑ j, ∑ l, sameSpin 6 i k * sameSpin 6 j l * gg (orb (uC a ↑i) * orb (uB b g ↑k)) (orb (uC a ↑j) * orb (uB b g ↑l)) * (t ↑k ↑i * t ↑l ↑j - t ↑k ↑j * t ↑l ↑i)) / 2) - uE * udet a b g = udet a b g * (… - uE)
  apply key
  --> ⊢ ∑ i, ∑ k, sameSpin 6 i k * form₁ vv (orb (uC a ↑i)) (orb (uB b g ↑k)) * t ↑k ↑i = ∑ i ∈ range 12, ∑ m ∈ range uM, uCH a i m * X i m
  · rw [sum_range]; sc i _
    --> i : Fin 12;  x✝ : i ∈ univ  ⊢ … = ∑ m ∈ range uM, uCH a (↑i) m * X (↑i) m
    simp only [h1 H, hX, sum_range (n := 12), mul_sum, sum_mul]; rw [sum_comm]; sc m _; sc k _
    --> m : ℕ;  x✝¹ : m ∈ range uM;  k : Fin 12;  x✝ : k ∈ univ
    --> ⊢ sameSpin 6 i k * (uCH a (↑i) m * uB b g (↑k) m) * t ↑k ↑i = uCH a (↑i) m * (t ↑k ↑i * uB b g (↑k) m)
    have := blk i i k; rw [sii] at this; /-> this : sameSpin 6 i k * t ↑k ↑i = t ↑k ↑i * 1 -/ linear_combination uCH a i m * uB b g k m * this
  --> ⊢ (∑ i, ∑ k, ∑ j, ∑ l, sameSpin 6 i k * sameSpin 6 j l * gg (orb (uC a ↑i) * orb (uB b g ↑k)) (orb (uC a ↑j) * orb (uB b g ↑l)) * (t ↑k ↑i * t ↑l ↑j - t ↑k ↑j * t ↑l ↑i)) / 2 = ∑ i ∈ range 12, ∑ j ∈ range i, ∑ m ∈ range uM, X i m * ∑ n ∈ range uM, uKy a (i * (i - 1) / 2 + j) m n * X j n
  · refine Eq.trans ?_ ((half F (fun i j => ?_) (by simp [F, sii])).trans ?_)
    --> ⊢ … = (∑ i, ∑ j, F i j) / 2
    · congr 1; sc i _; rw [sum_comm]; sc j _
      --> i : Fin 12;  x✝¹ : i ∈ univ;  j : Fin 12;  x✝ : j ∈ univ
      --> ⊢ ∑ x, ∑ l, sameSpin 6 i x * sameSpin 6 j l * gg (orb (uC a ↑i) * orb (uB b g ↑x)) (orb (uC a ↑j) * orb (uB b g ↑l)) * (t ↑x ↑i * t ↑l ↑j - t ↑x ↑j * t ↑l ↑i) = F i j
      simp only [F, lin, mul_sum, ← sum_sub_distrib]; sc k _; sc l _
      --> k : Fin 12;  x✝¹ : k ∈ univ;  l : Fin 12;  x✝ : l ∈ univ
      --> ⊢ sameSpin 6 i k * sameSpin 6 j l * gg (orb (uC a ↑i) * orb (uB b g ↑k)) (orb (uC a ↑j) * orb (uB b g ↑l)) * (t ↑k ↑i * t ↑l ↑j - t ↑k ↑j * t ↑l ↑i) = t ↑k ↑i * t ↑l ↑j * gg (orb (uC a ↑i) * orb (uB b g ↑k)) (orb (uC a ↑j) * orb (uB b g ↑l)) - sameSpin 6 i j * (t ↑k ↑j * t ↑l ↑i * gg (orb (uC a ↑i) * orb (uB b g ↑k)) (orb (uC a ↑j) * orb (uB b g ↑l)))
      have a1 := blk i i k; have a2 := blk j j l; have a3 := blk i j k; have a4 := blk j i l
      --> a1 : sameSpin 6 i k * t ↑k ↑i = t ↑k ↑i * sameSpin 6 i i
      --> a2 : sameSpin 6 j l * t ↑l ↑j = t ↑l ↑j * sameSpin 6 j j
      --> a3 : sameSpin 6 i k * t ↑k ↑j = t ↑k ↑j * sameSpin 6 i j
      --> a4 : sameSpin 6 j l * t ↑l ↑i = t ↑l ↑i * sameSpin 6 j i
      have a5 : sameSpin 6 i j * sameSpin 6 j i = sameSpin 6 i j := by rw [sij j]; unfold sameSpin; /-> ⊢ ((if ↑i < 6 ↔ ↑j < 6 then 1 else 0) * if ↑i < 6 ↔ ↑j < 6 then 1 else 0) = if ↑i < 6 ↔ ↑j < 6 then 1 else 0 -/ split_ifs <;> simp
      rw [sii] at a1 a2
      --> a1 : sameSpin 6 i k * t ↑k ↑i = t ↑k ↑i * 1;  a2 : sameSpin 6 j l * t ↑l ↑j = t ↑l ↑j * 1
      generalize gg _ _ = G
      --> G : ℝ
      --> ⊢ sameSpin 6 i k * sameSpin 6 j l * G * … = t ↑k ↑i * t ↑l ↑j * G - sameSpin 6 i j * (t ↑k ↑j * t ↑l ↑i * G)
      calc _ = G*((sameSpin 6 i k * t k i)*(sameSpin 6 j l * t l j) - (sameSpin 6 i k * t k j)*(sameSpin 6 j l * t l i)) := by ring
        _ = _ := by rw [a1,a2,a3,a4]; /-> ⊢ G * (t ↑k ↑i * 1 * (t ↑l ↑j * 1) - t ↑k ↑j * sameSpin 6 i j * (t ↑l ↑i * sameSpin 6 j i)) = … -/ linear_combination -G*t k j*t l i*a5
    --> i j : Fin 12  ⊢ F i j = F j i
    · simp only [F]; /-> ⊢ gg (orb (uC a ↑i) * orb (X ↑i)) (orb (uC a ↑j) * orb (X ↑j)) - sameSpin 6 i j * gg (orb (uC a ↑i) * orb (X ↑j)) (orb (uC a ↑j) * orb (X ↑i)) = gg (orb (uC a ↑j) * orb (X ↑j)) (orb (uC a ↑i) * orb (X ↑i)) - sameSpin 6 j i * gg (orb (uC a ↑j) * orb (X ↑i)) (orb (uC a ↑i) * orb (X ↑j)) -/ rw [sij, gsym H, gsym H _ (X j) _ (X i), gsym H _ (X i) _ (X j), gsym H (uC a i) (X j)]
    --> ⊢ ∑ i, ∑ j < i, F i j = …
    · rw [sum_range]; sc i _
      --> i : Fin 12;  x✝ : i ∈ univ
      --> ⊢ ∑ j < i, F i j = ∑ j ∈ range ↑i, ∑ m ∈ range uM, X (↑i) m * ∑ n ∈ range uM, uKy a (↑i * (↑i - 1) / 2 + j) m n * X j n
      rw [← Nat.Iio_eq_range i, ← Fin.map_valEmbedding_Iio, sum_map]; sc j hj
      --> j : Fin 12;  hj : j ∈ Iio i
      --> ⊢ F i j = ∑ m ∈ range uM, X (↑i) m * ∑ n ∈ range uM, uKy a (↑i * (↑i - 1) / 2 + Fin.valEmbedding j) m n * X (Fin.valEmbedding j) n
      simp only [F, g1 H, Fin.valEmbedding_apply, Ky a _ _ i.2 (Fin.lt_def.1 (mem_Iio.1 hj)), sse, sub_mul, mul_sub, sum_sub_distrib]
      --> ⊢ ∑ m ∈ range uM, X (↑i) m * ∑ n ∈ range uM, K0 a (↑i) (↑j) m n * X (↑j) n - uss ↑i ↑j * ∑ m ∈ range uM, X (↑j) m * ∑ n ∈ range uM, K0 a (↑i) (↑j) m n * X (↑i) n = ∑ x ∈ range uM, X (↑i) x * ∑ x_1 ∈ range uM, K0 a (↑i) (↑j) x x_1 * X (↑j) x_1 - ∑ x ∈ range uM, X (↑i) x * ∑ x_1 ∈ range uM, uss ↑i ↑j * K0 a (↑i) (↑j) x_1 x * X (↑j) x_1
      congr 1; simp only [mul_sum]; rw [sum_comm]; scs; /-> x✝² : x✝³ ∈ range uM;  x✝ : x✝¹ ∈ range uM  ⊢ uss ↑i ↑j * (X (↑j) x✝¹ * (K0 a (↑i) (↑j) x✝¹ x✝³ * X (↑i) x✝³)) = X (↑i) x✝³ * (uss ↑i ↑j * K0 a (↑i) (↑j) x✝¹ x✝³ * X (↑j) x✝¹) -/ ring
theorem upper : quantity < uE := by
  let Ps (a : ℕ) (x) := ∑ g ∈ range uG, uch g * Pg a g x
  have t (a) : Trial (Ps a) := by have := tg H a; /-> this : ∀ (g : ℕ), Trial (Pg a g) -/ fun_prop
  have ⟨_,_,_,_,h5,h6,h7,h8⟩ := H
  --> left✝³ : 0 < ua;  left✝² : ∀ p < uM, ∀ q < uM, ∀ k < 3, um (uad p q) k = um p k + um q k
  --> left✝¹ : ∀ g < uG, (∀ k < 3, upm g k < 3 ∧ usg g k * usg g k = 1) ∧ upm g 0 ≠ upm g 1 ∧ upm g 0 ≠ upm g 2 ∧ upm g 1 ≠ upm g 2
  --> left✝ : ∀ g < uG, ∀ p < uM, uix g p < uM ∧ ∀ k < 3, um (uix g p) (upm g k) = um p k
  --> h5 : ∀ g < uG, ∀ h < uG, udv g h < uG ∧ (∀ j < uG, h = j ∨ udv g h ≠ udv g j) ∧ uch (udv g h) = uch g * uch h ∧ ufl h % 2 = (ufl g + ufl (udv g h)) % 2 ∧ ∀ k < 3, upm h k = upm g (upm (udv g h) k) ∧ usg h k = usg (udv g h) k * usg g (upm (udv g h) k)
  --> h6 : ∀ a < uD, ∀ b < uD, ∀ g < uG, udt a b g ≠ 0
  --> h7 : ∑ a ∈ range uD, ∑ b ∈ range uD, uw a * uF (max a b) (min a b) * uw b < 0;  h8 : 0 < uG ∧ True
  have h8 : 0 < uG := by tauto
  have e {a b} (ha : a < uD) (hb : b ≤ a) : BB (Ps a) (Ps b) = uG * uF a b := by
    rw [BBs _ _ _ _ (tg H a) (tg H b)]
    --> ⊢ ∑ i ∈ range uG, ∑ j ∈ range uG, uch i * BB (Pg a i) (Pg b j) * uch j = ↑uG * uF a b
    refine (sum_congr rfl (g := fun _ => uF a b) fun g hg => ?_).trans (by simp)
    --> g : ℕ;  hg : g ∈ range uG  ⊢ ∑ j ∈ range uG, uch g * BB (Pg a g) (Pg b j) * uch j = uF a b
    rw [mem_range] at hg
    --> hg : g < uG
    have inj : Set.InjOn (udv g) (range uG) := fun h hh j hj e => ((h5 g hg h (by simpa using hh)).2.1 j (by simpa using hj)).resolve_right (not_not.2 e)
    have mp : Set.MapsTo (udv g) (range uG) (range uG) := fun h hh => by simpa using (h5 g hg h (by simpa using hh)).1
    rw [uF, if_pos hb]
    --> ⊢ ∑ j ∈ range uG, uch g * BB (Pg a g) (Pg b j) * uch j = ∑ g ∈ range uG, uch g * (udt a b g * (uel a b g - uE))
    refine sum_nbij (udv g) mp inj (surjOn_of_injOn_of_card_le _ mp inj le_rfl) fun h hh => ?_
    --> h : ℕ;  hh : h ∈ range uG
    --> ⊢ uch g * BB (Pg a g) (Pg b h) * uch h = uch (udv g h) * (udt a b (udv g h) * (uel a b (udv g h) - uE))
    rw [mem_range] at hh
    --> hh : h < uG
    rw [red H hg hh, el H _ _ _ (h6 a ha b (by omega) _ (h5 g hg h hh).1), (h5 g hg h hh).2.2.1, udt]; /-> ⊢ uch g * (udet a b (udv g h) * (uel a b (udv g h) - uE)) * uch h = uch g * uch h * (udet a b (udv g h) * (uel a b (udv g h) - uE)) -/ ring
  let ψ (x) := ∑ a ∈ range uD, uw a * Ps a x
  have : BB ψ ψ < 0 := by
    rw [BBs _ _ _ _ t t]
    --> ⊢ ∑ i ∈ range uD, ∑ j ∈ range uD, uw i * BB (Ps i) (Ps j) * uw j < 0
    refine lt_of_eq_of_lt ?_ (mul_neg_of_pos_of_neg (Nat.cast_pos.2 h8) h7)
    --> ⊢ … = ↑uG * ∑ a ∈ range uD, ∑ b ∈ range uD, uw a * uF (max a b) (min a b) * uw b
    simp only [mul_sum]; sc a ha; sc b hb
    --> a : ℕ;  ha : a ∈ range uD;  b : ℕ;  hb : b ∈ range uD
    --> ⊢ uw a * BB (Ps a) (Ps b) * uw b = ↑uG * (uw a * uF (max a b) (min a b) * uw b)
    rcases le_total a b with h | h
    --> h : a ≤ b
    · rw [BBc, e (mem_range.1 hb) h, max_eq_right h, min_eq_left h]; /-> ⊢ uw a * (↑uG * uF b a) * uw b = ↑uG * (uw a * uF b a * uw b) -/ ring
    --> h : b ≤ a
    · rw [e (mem_range.1 ha) h, max_eq_left h, min_eq_right h]; /-> ⊢ uw a * (↑uG * uF a b) * uw b = ↑uG * (uw a * uF a b * uw b) -/ ring
  refine reg.groundEnergy_lt (φ := ψ) ((smoothable_pauli 6).admits (by clear_value Ps; fun_prop) fun i j h k x => ?_) ?_
  --> i j : Fin 12;  h : i ≠ j;  k : ↑i < 6 ↔ ↑j < 6;  x : Fin 12 → Space
  --> ⊢ ψ (x ∘ ⇑(Equiv.swap i j)) = -ψ x
  · simp only [ψ, Ps, Pg, pauli_slater _ i j h k, mul_neg, sum_neg_distrib]
  --> ⊢ Sys.energy ψ < uE * ∫ (x : Config 12), ψ x ^ 2
  · simpa only [BB, form_self, sub_neg, sq] using this
end Z.U
end
end

-- Module Main
def Main.Facts : Prop :=
  (((4.050940 : ℝ) ≤ (Numerics.«lowE»)) ∧ ((Numerics.«uE») ≤ (4.108974 : ℝ))) ∧
  True
theorem Facts.Rad (h : _root_.Facts) : Rad.Facts :=
  ⟨h.1, h.2.1, h.2.2.1, h.2.2.2.1, trivial⟩
theorem Facts.One (h : _root_.Facts) : One.Facts := …  -- left out, as it's much like another proof
theorem Facts.Two (h : _root_.Facts) : Two.Facts := …  -- left out, as it's much like another proof
theorem Facts.Up (h : _root_.Facts) : Up.Facts := …  -- left out, as it's much like another proof
theorem Facts.Main (h : _root_.Facts) : Main.Facts :=
  ⟨h.2.2.2.2.2.2.2.2.2.2.2.2.2.2.2.2.2.2.2.2.2.2.2.2.2.2.1, trivial⟩
section
theorem main : Facts → Claim (4.050940) ∧ ¬Claim (4.108974) := fun h =>
  ⟨le_trans h.Main.1.1 (Z.lower h.Rad h.One h.Two), not_le.2 (lt_of_lt_of_le (Z.U.upper h.Up) h.Main.1.2)⟩
end
```
